# HeBH⁺: spin 1/2 and given symmetry: bounds proved in Lean

## Problem

I want rigorous lower and upper bounds on the lowest energy, in hartree, of the cluster HeBH⁺ in a distorted geometry, among states with total spin 1/2 and a wave function that is odd under (x, y, z) → (x, y, -z). The Hamiltonian is the nonrelativistic Coulomb one, with fixed point nuclei, and the energy includes their repulsion. The Lean file below gives their positions in bohr.

## Result

The exact value is between -27.8758 and -27.69558. The bounds differ by 0.65% of the size of the lower one.

## The claim in Lean 4

```lean
import Mathlib

open MeasureTheory

abbrev Space := EuclideanSpace ℝ (Fin 3)

/-- `N` quantum particles: their masses, their potential energy, and a condition on their wave function. -/
structure Particles (N : ℕ) where
  mass : Fin N → ℝ
  potential : (Fin N → Space) → ℝ
  Allowed : ((Fin N → Space) → ℝ) → Prop

def Particles.IsState {N : ℕ} (S : Particles N) (ψ : (Fin N → Space) → ℝ) : Prop :=
  ContDiff ℝ (⊤ : ℕ∞) ψ ∧ HasCompactSupport ψ ∧ S.Allowed ψ ∧ ∫ x, ψ x ^ 2 = 1

noncomputable def kinetic {N : ℕ} (mass : Fin N → ℝ) (ψ : (Fin N → Space) → ℝ)
    (x : Fin N → Space) : ℝ :=
  ∑ i, ∑ k, fderiv ℝ ψ x (Pi.single i (EuclideanSpace.single k 1)) ^ 2 / (2 * mass i)

noncomputable def Particles.energy {N : ℕ} (S : Particles N) (ψ : (Fin N → Space) → ℝ) : ℝ :=
  ∫ x, (kinetic S.mass ψ x + S.potential x * ψ x ^ 2)

noncomputable def Particles.groundEnergy {N : ℕ} (S : Particles N) : ℝ :=
  sInf (S.energy '' {ψ | S.IsState ψ})

/-- The Pauli principle for electrons, of which the first `up` have spin up and the rest spin down. -/
def Pauli {N : ℕ} (up : ℕ) (ψ : (Fin N → Space) → ℝ) : Prop :=
  ∀ i j : Fin N, i ≠ j → (i.val < up ↔ j.val < up) → ∀ x, ψ (x ∘ Equiv.swap i j) = -ψ x

/-- The Coulomb energy of electrons at `x`, among nuclei given as (charge, position). -/
noncomputable def coulomb {N : ℕ} (nuclei : List (ℝ × Space)) (x : Fin N → Space) : ℝ :=
  ∑ i, ((∑ j ∈ Finset.Iio i, 1 / ‖x i - x j‖) - (nuclei.map fun n => n.1 / ‖x i - n.2‖).sum)

/-- The Coulomb repulsion of the nuclei, with each pair counted once. -/
noncomputable def nuclearRepulsion : List (ℝ × Space) → ℝ
  | [] => 0
  | n :: rest => (rest.map fun m => n.1 * m.1 / ‖n.2 - m.2‖).sum + nuclearRepulsion rest

/-- `N` electrons, `up` of them with spin up, among fixed nuclei. -/
noncomputable def molecule (N up : ℕ) (nuclei : List (ℝ × Space)) : Particles N where
  mass _ := 1
  potential x := coulomb nuclei x + nuclearRepulsion nuclei
  Allowed := Pauli up

/-- The same particles, with a further condition on their wave function. -/
def Particles.restrict {N : ℕ} (S : Particles N) (P : ((Fin N → Space) → ℝ) → Prop) : Particles N :=
  { S with Allowed := fun ψ => S.Allowed ψ ∧ P ψ }

/-- The same particles, with `V` added to their potential energy. -/
def Particles.perturb {N : ℕ} (S : Particles N) (V : (Fin N → Space) → ℝ) : Particles N :=
  { S with potential := fun x => S.potential x + V x }

/-- The energy levels, by the min-max principle. They are counted from 0, with multiplicity. -/
noncomputable def Particles.level {N : ℕ} (S : Particles N) (k : ℕ) : ℝ :=
  sInf {E | ∃ ψ : Fin (k + 1) → (Fin N → Space) → ℝ, ∀ c : Fin (k + 1) → ℝ, ∑ a, c a ^ 2 = 1 →
    S.IsState (∑ a, c a • ψ a) ∧ S.energy (∑ a, c a • ψ a) ≤ E}

noncomputable def mean {N : ℕ} (f ψ : (Fin N → Space) → ℝ) : ℝ :=
  ∫ x, f x * ψ x ^ 2

/-- The value of `A` in the ground state, or its least value if there are several: the lower limit of
`A ψ` as the energy of `ψ` tends to the lowest. -/
noncomputable def Particles.groundValue {N : ℕ} (S : Particles N) (A : ((Fin N → Space) → ℝ) → ℝ) : ℝ :=
  sSup {a | ∃ ε > 0, ∀ ψ, S.IsState ψ → S.energy ψ ≤ S.groundEnergy + ε → a ≤ A ψ}

/-- Fock's condition that the spin can't be raised. With `Pauli up`, it makes the total spin exactly `up - N / 2`. -/
def PureSpin {N : ℕ} (up : ℕ) (ψ : (Fin N → Space) → ℝ) : Prop :=
  ∀ j : Fin N, up ≤ j.val → ∀ x, ψ x = ∑ i : Fin N with i.val < up, ψ (x ∘ Equiv.swap i j)

/-- Applying `g` to all the positions at once multiplies `ψ` by `s`. -/
def HasSign {N : ℕ} (g : Space → Space) (s : ℝ) (ψ : (Fin N → Space) → ℝ) : Prop :=
  ∀ x, ψ (g ∘ x) = s * ψ x

noncomputable def nuclei : List (ℝ × Space) :=
  [(5, !₂[1.038, -0.438, 0]), (1, !₂[1.515, 1.975, 0]), (2, !₂[-3.351, 0.107, 0])]

noncomputable def states : Particles 7 :=
  (molecule 7 4 nuclei).restrict fun ψ =>
    PureSpin 4 ψ ∧
    HasSign (fun r => !₂[r 0, r 1, -r 2]) (-1) ψ

noncomputable def quantity : ℝ :=
  states.groundEnergy

def Claim (bound : ℝ) : Prop :=
  bound ≤ quantity
```

## Numerical facts

These assertions were checked in ball arithmetic. The proof assumes them, as the proposition `Facts` about exact real numbers, with their definitions in the namespace `Numerics`. A body of `...` stands for an array in the certificate.

```python
# Left out here: 71 repetitive lines, which define qm_gauss_derivative, qm_gauss_coefficient, qm_boys_down, qm_hermite_coulomb, qm_expansion, qm_product, qm_overlap, qm_slopes, qm_triple, qm_oscillator, dd, cub.

def gk(a:Real,b:Real,d:Real)->Real:
    return exp(-(a*b/(a+b)*d))
def gov(a:Real,b:Real,d:Real)->Real:
    p=a+b
    return cub(pi/p)*exp(-(a*b/p*d))
def glv(a:Real,b:Real,d:Real)->Real:
    m=a*b/(a+b)
    return gov(a,b,d)*(m*(3-2*m*d))
def gll(a:Real,b:Real,d:Real)->Real:
    m=a*b/(a+b)
    return gov(a,b,d)*(m*m*(15-20*m*d+4*(m*d)**2))
def cen(a:Real,x:Real,b:Real,y:Real)->Real:
    return (a*x+b*y)/(a+b)
def sgn(s:Nat)->Real:
    return 1 if s==0 else -1
def kd(i:Nat,j:Nat)->Real:
    return real(1) if i==j else real(0)
def gup(a:Real,u:Real,v:Real)->Real:
    return exp(-(a*u**2)+a*(u-v)**2/4) if a*(u-v)**2<1 else exp(-(a*max(real(0),max(min(u,v),-max(u,v)))**2))
def glo(a:Real,u:Real,v:Real)->Real:
    m=(u+v)/2
    q=1-a*(u-v)**2/4
    return exp(-(a*m**2))*(q-a*m*(u-v)) if abs(a*m*(u-v))<q else real(0)
def glow(c:Real,a:Real,u:Real,v:Real)->Real:
    return c*glo(a,u,v) if 0<c else c*gup(a,u,v)
def nZ(a:Nat)->Real:
    return real(5) if a==0 else real(1) if a==1 else real(2)
def nX(a:Nat,k:Nat)->Real:
    return (1.038 if k==0 else -0.438 if k==1 else real(0)) if a==0 else (1.515 if k==0 else 1.975 if k==1 else real(0)) if a==1 else (-3.351 if k==0 else 0.107 if k==1 else real(0))
Enn=sum(nZ(a)*nZ(b)/sqrt(sum((nX(a,k)-nX(b,k))**2 for k in range(3))) for a in range(3) for b in range(a))

def l_N()->Nat: ...
def l_M()->Nat: ...
def l_D()->Nat: ...
def l_la(i:Nat)->Real: ...
def l_x(i:Nat,k:Nat)->Real: ...
def l_m(i:Nat)->Nat: ...
def l_di(d:Nat)->Nat: ...
def l_dj(d:Nat)->Nat: ...
def l_rp(i:Nat,j:Nat)->Nat: ...
def l_fl(i:Nat,j:Nat)->Nat: ...
def l_par(p:Nat)->Nat: ...
def l_C(p:Nat,i:Nat)->Real: ...
@table(l_N())
def l_a(i:Nat)->Real:
    return exp(l_la(i))
def l_d(i:Nat,j:Nat)->Real:
    return dd(l_x(i,0)-l_x(j,0),l_x(i,1)-l_x(j,1),l_x(i,2)-l_x(j,2))
def l_cn(i:Nat,j:Nat,k:Nat)->Real:
    return cen(l_a(i),l_x(i,k),l_a(j),l_x(j,k))
@table(l_D(),3)
def l_P(d:Nat,k:Nat)->Real:
    return l_cn(l_di(d),l_dj(d),k)
@table(l_D())
def l_p(d:Nat)->Real:
    return l_a(l_di(d))+l_a(l_dj(d))
@table(l_D())
def l_K(d:Nat)->Real:
    return gk(l_a(l_di(d)),l_a(l_dj(d)),l_d(l_di(d),l_dj(d)))
def l_mm(u:Nat,i:Nat)->Nat:
    return i if u==0 else l_m(i)
assert all(l_m(i)<l_N() and l_m(l_m(i))==i and l_la(l_m(i))==l_la(i) and l_x(l_m(i),0)==l_x(i,0) and l_x(l_m(i),1)==l_x(i,1) and l_x(l_m(i),2)==-l_x(i,2) for i in range(l_N()))
assert all(l_di(d)<l_N() and l_dj(d)<l_N() for d in range(l_D()))
assert all(l_rp(i,j)<l_D() and l_fl(i,j)<2 and ((l_mm(l_fl(i,j),l_di(l_rp(i,j)))==i and l_mm(l_fl(i,j),l_dj(l_rp(i,j)))==j) or (l_mm(l_fl(i,j),l_di(l_rp(i,j)))==j and l_mm(l_fl(i,j),l_dj(l_rp(i,j)))==i)) for i in range(l_N()) for j in range(l_N()))
assert all(l_par(p)<2 and all(l_C(p,l_m(i))==sgn(l_par(p))*l_C(p,i) for i in range(l_N())) for p in range(l_M()))
@table(l_N(),l_N())
def l_S(i:Nat,j:Nat)->Real:
    return gov(l_a(i),l_a(j),l_d(i,j))
@table(l_M(),l_N())
def l_SC(i:Nat,p:Nat)->Real:
    return sum(l_S(p,q)*l_C(i,q) for q in range(l_N()))
@table(l_M(),l_M())
def l_W(i:Nat,j:Nat)->Real:
    return sum(l_C(j,p)*l_SC(i,p) for p in range(l_N()))-sum(l_W(k,j)*l_W(k,i)/l_W(k,k) for k in range(i))
@table(l_M(),l_N())
def l_U(i:Nat,p:Nat)->Real:
    return (l_C(i,p)-sum(l_W(k,i)/sqrt(l_W(k,k))*l_U(k,p) for k in range(i)))/sqrt(l_W(i,i))
assert all(0<l_W(i,i) for i in range(l_M()))
def sN()->Nat: ...
def sla(k:Nat)->Real: ...
def sco(k:Nat)->Real: ...
def s0()->Real: ...
def cN()->Nat: ...
def cl(d:Nat)->Nat: ...
def crep(c:Nat)->Nat: ...
assert all(l_la(l_di(crep(cl(d))))==l_la(l_di(d)) and l_la(l_dj(crep(cl(d))))==l_la(l_dj(d)) for d in range(l_D()))
@table(sN())
def sa(k:Nat)->Real:
    return exp(sla(k))
def sf(p:Real,q:Real,k:Nat,m:Nat)->Real:
    t=p*q/(p+q)
    return sco(k)*cub(pi/(p+q))*cub(pi/(sa(k)+t)) if m==0 else -(sa(k)*t/(sa(k)+t))
def sf0(p:Real,q:Real)->Real:
    return s0()*cub(pi/p)*cub(pi/q)
@table(cN(),cN(),sN(),2)
def st(c:Nat,e:Nat,k:Nat,m:Nat)->Real:
    return sf(l_p(crep(c)),l_p(crep(e)),k,m)
@table(cN(),cN())
def st0(c:Nat,e:Nat)->Real:
    return sf0(l_p(crep(c)),l_p(crep(e)))
def l_ker(d:Nat,e:Nat,r:Real)->Real:
    return st0(cl(d),cl(e))+sum(st(cl(d),cl(e),k,0)*exp(st(cl(d),cl(e),k,1)*r) for k in range(sN()))
def l_J(d:Nat,e:Nat,u:Nat)->Real:
    return l_K(d)*l_K(e)*l_ker(d,e,dd(l_P(d,0)-l_P(e,0),l_P(d,1)-l_P(e,1),l_P(d,2)-(l_P(e,2) if u==0 else -l_P(e,2))))
@table(l_D())
def l_pl(d:Nat)->Nat:
    return 1 if l_m(l_di(d))==l_di(d) and l_m(l_dj(d))==l_dj(d) else 0
@table(l_D(),l_D()+1)
def l_T(d:Nat,e:Nat)->Real:
    return l_J(d,e,0) if e<=d else real(0) if l_pl(d)==1 else l_J(d,e-1,1)
def l_Q(d:Nat,u:Nat,k:Nat,l:Nat)->Real:
    e=l_rp(k,l)
    return l_T(max(d,e),min(d,e)) if u==l_fl(k,l) or l_pl(min(d,e))==1 else l_T(min(d,e),max(d,e)+1)
@table(l_D(),l_N(),l_M())
def l_X1(d:Nat,k:Nat,s:Nat)->Real:
    return sum(l_Q(d,0,k,l)*l_U(s,l) for l in range(k))+l_Q(d,0,k,k)*l_U(s,k)/2
@table(l_D(),l_M(),l_M())
def l_X2(d:Nat,r:Nat,s:Nat)->Real:
    return sum(l_U(r,k)*l_X1(d,k,s)+l_U(s,k)*l_X1(d,k,r) for k in range(l_N())) if s<=r else real(0)
def l_Y(i:Nat,j:Nat,r:Nat,s:Nat)->Real:
    return l_X2(l_rp(i,j),r,s) if l_fl(i,j)==0 or l_par(r)==l_par(s) else -l_X2(l_rp(i,j),r,s)
@table(l_M(),l_M(),l_M(),l_N())
def l_X3(r:Nat,s:Nat,q:Nat,i:Nat)->Real:
    return sum(l_Y(i,j,r,s)*l_U(q,j) for j in range(i))+l_Y(i,i,r,s)*l_U(q,i)/2 if s<=r and q<=r else real(0)
@table(l_M(),l_M(),l_M(),l_M())
def l_X4(r:Nat,s:Nat,p:Nat,q:Nat)->Real:
    return sum(l_U(p,i)*l_X3(r,s,q,i)+l_U(q,i)*l_X3(r,s,p,i) for i in range(l_N())) if s<=r and q<=p and p<=r else real(0)
def l_g(p:Nat,q:Nat,r:Nat,s:Nat)->Real:
    return l_X4(max(r,s),min(r,s),max(p,q),min(p,q)) if max(p,q)<=max(r,s) else l_X4(max(p,q),min(p,q),max(r,s),min(r,s))

def zb(f:Nat,a:Nat)->Nat: ...
def zr(f:Nat,b:Nat)->Nat: ...
def zL(f:Nat,a:Nat,k:Nat)->Real: ...
def mA()->Nat: ...
def zZ(f:Nat,a:Nat,c:Nat)->Real:
    return sum(zL(f,a,k)*zL(f,c,k) for k in range(zr(f,zb(f,a)))) if zb(f,a)==zb(f,c) else real(0)
def z4(f:Nat,p:Nat,q:Nat,r:Nat,s:Nat)->Real:
    return zZ(f,1+p*l_M()+q,1+r*l_M()+s)
def te(p:Nat,q:Nat,r:Nat)->Nat:
    return 1+l_M()+(p*mA()+q)*l_M()+r if p<mA() and q<mA() else 0
def z6(p:Nat,q:Nat,r:Nat,s:Nat,t:Nat,u:Nat)->Real:
    return zZ(5,te(p,q,r),te(s,t,u))
assert zr(5,zb(5,0))==0
def WT(a:Nat,b:Nat,c:Nat,d:Nat)->Real:
    return real(0) if mA()<=min(a,b) or mA()<=min(c,d) else sum(z6(a,b,x,c,d,x)+2*z6(x,c,a,x,b,d)-z6(d,x,a,b,x,c)-z6(x,c,a,b,x,d)-z6(c,x,a,x,b,d) for x in range(l_M()))
@table(l_M(),l_M(),l_M(),l_M())
def Wz(a:Nat,b:Nat,c:Nat,d:Nat)->Real:
    return z4(0,a,c,d,b)-2*z4(1,a,d,c,b)-z4(1,a,c,d,b)+z4(2,a,b,c,d)+(zZ(4,a,c)-zZ(3,a,c) if b==d else real(0))+WT(a,b,c,d)+2*zZ(5,1+a,te(c,d,b))
@table(l_M(),l_M())
def hz(a:Nat,c:Nat)->Real:
    return 2*zZ(0,0,1+a*l_M()+c)+6*zZ(3,a,c)-6*zZ(4,a,c)+zZ(5,1+a,1+c)+sum(z4(0,a,x,c,x)+3*z4(1,a,x,c,x)-2*z4(2,x,a,x,c)-2*z4(2,a,x,c,x)+z4(2,x,a,c,x)+z4(2,a,x,x,c)-2*(kd(a,c)*zZ(4,x,x))+sum(2*z6(x,y,a,x,y,c)-z6(x,y,a,y,x,c) for y in range(l_M())) for x in range(l_M()))
def cz()->Real:
    return zZ(0,0,0)+sum(14*zZ(4,x,x)+sum(4*z4(2,x,y,x,y)-2*z4(2,x,y,y,x) for y in range(l_M())) for x in range(l_M()))

def gla(i:Nat)->Real: ...
def gpos(i:Nat,k:Nat)->Real: ...
def gnuc(i:Nat)->Nat: ...
def gN()->Nat: ...
def gK()->Nat: ...
def gC()->Nat: ...
def cvc(i:Nat)->Real: ...
def wN()->Nat: ...
def wown(i:Nat)->Nat: ...
def wco(i:Nat)->Real: ...
def kap()->Real: ...
def ndn(d:Nat)->Nat: ...
def nd(d:Nat,i:Nat)->Real: ...
@table(gN())
def ga(i:Nat)->Real:
    return exp(gla(i))
@table(gN(),3)
def gx(i:Nat,k:Nat)->Real:
    return nX(gnuc(i),k) if gnuc(i)<3 else gpos(i,k)
assert all(0<=cvc(i) for i in range(gK()))
assert all(gx(wown(i),2)==0 and wown(i)<gC() for i in range(wN()))
assert gK()<=gC()
def bnd(c:Real,a:Real,x:Real,d:Nat,i:Nat)->Real:
    u=nd(d,i)-x
    return (max(gup(a,u,nd(d,i-1)-x),gup(a,u,nd(d,i+1)-x)) if i<=ndn(d) else exp(-(a*max(real(0),200-abs(x))**2))) if 0<c else (min(glo(a,u,nd(d,i-1)-x),glo(a,u,nd(d,i+1)-x)) if i<=ndn(d) else real(0))
@table(2,gC())
def fco(f:Nat,k:Nat)->Real:
    c=cvc(k) if k<gK() else real(0)
    return c/ga(k) if f==0 else -c-sum(wco(l)/2 if wown(l)==k else real(0) for l in range(wN()))
@table(2,ndn(0)+2,gC())
def bx(f:Nat,i:Nat,k:Nat)->Real:
    return fco(f,k)*bnd(fco(f,k),ga(k),gx(k,0),0,i)
@table(2,ndn(1)+2,gC())
def byy(f:Nat,i:Nat,k:Nat)->Real:
    return bnd(fco(f,k),ga(k),gx(k,1),1,i)
@table(2,ndn(2)+2,gC())
def bz(f:Nat,i:Nat,k:Nat)->Real:
    return bnd(fco(f,k),ga(k),gx(k,2),2,i)+bnd(fco(f,k),ga(k),-gx(k,2),2,i)
def bline(f:Nat,i:Nat,j:Nat)->Nat:
    @table(gC())
    def xy(k:Nat)->Real:
        return bx(f,i,k)*byy(f,j,k)
    return sum(0 if sum(xy(k)*bz(f,l,k) for k in range(gC()))<(real(1) if f==0 else kap()) else 1 for l in range(ndn(2)+2))
assert nd(0,0)<=-200 and nd(1,0)<=-200 and nd(2,0)<=0
assert all(200<=nd(d,ndn(d)) for d in range(3))
assert all(bline(f,i,j)==0 for i in range(ndn(0)+2) for j in range(ndn(1)+2) for f in range(2))

def vN()->Nat: ...
def vi(i:Nat)->Nat: ...
def oe(s:Nat)->Real: ...
def oP(s:Nat,i:Nat,k:Nat)->Real: ...
def oX(s:Nat,i:Nat,k:Nat)->Real: ...
def hN()->Nat: ...
def oH(s:Nat,i:Nat,k:Nat)->Real: ...
@table(wN(),wN(),3)
def w2x(k:Nat,l:Nat,d:Nat)->Real:
    return cen(ga(wown(k)),gx(wown(k),d),ga(wown(l)),gx(wown(l),d))
@table(wN(),wN())
def w2a(k:Nat,l:Nat)->Real:
    return ga(wown(k))+ga(wown(l))
@table(wN(),wN())
def w2c(k:Nat,l:Nat)->Real:
    return wco(k)*wco(l)*gk(ga(wown(k)),ga(wown(l)),dd(gx(wown(k),0)-gx(wown(l),0),gx(wown(k),1)-gx(wown(l),1),gx(wown(k),2)-gx(wown(l),2)))*cub(pi)
def pV(a:Real,x:Real,y:Real,z:Real)->Real:
    return sum(wco(l)*gov(ga(wown(l)),a,dd(gx(wown(l),0)-x,gx(wown(l),1)-y,gx(wown(l),2)-z)) for l in range(wN()))
def pV2(a:Real,x:Real,y:Real,z:Real)->Real:
    zz=z*z
    na=-a
    def tm(k:Nat,l:Nat)->Real:
        p=w2a(k,l)+a
        u=w2x(k,l,0)-x
        v=w2x(k,l,1)-y
        return w2c(k,l)/cub(p)*exp(w2a(k,l)*na/p*(u*u+v*v+zz))
    return sum(2*sum(tm(k,l) for l in range(k))+tm(k,k) for k in range(wN()))
def pTV(a:Real,x:Real,y:Real,z:Real,b:Real,u:Real,v:Real,w:Real)->Real:
    return sum(wco(l)*(gk(ga(wown(l)),b,dd(gx(wown(l),0)-u,gx(wown(l),1)-v,gx(wown(l),2)-w))*glv(a,ga(wown(l))+b,dd(x-cen(ga(wown(l)),gx(wown(l),0),b,u),y-cen(ga(wown(l)),gx(wown(l),1),b,v),z-cen(ga(wown(l)),gx(wown(l),2),b,w)))) for l in range(wN()))
def pE(m:Nat,a:Real,x:Real,y:Real,z:Real,b:Real,u:Real,v:Real,w:Real)->Real:
    d=dd(x-u,y-v,z-w)
    return gov(a,b,d) if m==0 else glv(a,b,d)+gk(a,b,d)*pV(a+b,cen(a,x,b,u),cen(a,y,b,v),cen(a,z,b,w)) if m==1 else gll(a,b,d)+pTV(a,x,y,z,b,u,v,w)+pTV(b,u,v,w,a,x,y,z)+gk(a,b,d)*pV2(a+b,cen(a,x,b,u),cen(a,y,b,v),cen(a,z,b,w))
def pI(m:Nat,i:Nat,j:Nat,r:Nat)->Real:
    return pE(m,ga(i),gx(i,0),gx(i,1),gx(i,2),ga(j),gx(j,0),gx(j,1),gx(j,2) if r==0 else -gx(j,2))
@table(vN(),vN(),3,2)
def tvv(i:Nat,j:Nat,m:Nat,r:Nat)->Real:
    return pI(m,vi(i),vi(j),r) if j<=i and (r==0 or not gx(vi(j),2)==0) else real(0)
def svv(s:Nat,m:Nat,i:Nat,j:Nat)->Real:
    return 2*(tvv(i,j,m,0)+sgn(s)*tvv(i,j,m,0 if gx(vi(j),2)==0 else 1))
@table(vN(),gK(),2)
def tvl(i:Nat,k:Nat,r:Nat)->Real:
    return pI(1,vi(i),k,r)
def oS(s:Nat,i:Nat,j:Nat)->Real:
    return 2*(pI(0,i,j,0)+sgn(s)*pI(0,i,j,1))
def mvv(s:Nat,m:Nat,i:Nat,j:Nat)->Real:
    return svv(s,m,max(i,j),min(i,j))
def odl(s:Nat)->Real:
    return -kap()-oe(s)
def oR(k:Nat)->Real:
    return cvc(k)*cub(ga(k)/pi)/2
@table(2,vN(),vN())
def oA(s:Nat,i:Nat,j:Nat)->Real:
    return mvv(s,1,i,j)-oe(s)*mvv(s,0,i,j)-(mvv(s,2,i,j)-2*oe(s)*mvv(s,1,i,j)+oe(s)**2*mvv(s,0,i,j))/odl(s)
@table(2,vN(),gK())
def oB(s:Nat,i:Nat,k:Nat)->Real:
    return 2*(2*(tvl(i,k,0)+sgn(s)*tvl(i,k,1))-oe(s)*oS(s,vi(i),k))/odl(s)
@table(2,gK(),gK())
def oC(s:Nat,k:Nat,l:Nat)->Real:
    return oS(s,k,l)/odl(s)
@table(2,gK(),vN())
def oD(s:Nat,k:Nat,i:Nat)->Real:
    return oS(s,k,vi(i))
@table(2,gK(),gK())
def oZ(s:Nat,k:Nat,l:Nat)->Real:
    return kd(k,l)-sum(oD(s,k,i)*oP(s,i,l) for i in range(vN()))
@table(2,vN(),gK())
def o1(s:Nat,i:Nat,l:Nat)->Real:
    return sum(oA(s,i,j)*oP(s,j,l) for j in range(vN()))+sum(oB(s,i,k)*oX(s,k,l) for k in range(gK()))
@table(2,gK(),gK())
def o2(s:Nat,k:Nat,l:Nat)->Real:
    return 2*oZ(s,k,l)-sum(oC(s,k,j)*oX(s,j,l) for j in range(gK()))
@table(2,gK(),gK())
def o3(s:Nat,k:Nat,l:Nat)->Real:
    return oR(k)*oZ(s,k,l)
def oF(s:Nat,k:Nat,l:Nat)->Real:
    return sum(oP(s,i,k)*o1(s,i,l) for i in range(vN()))+sum(oX(s,i,k)*o2(s,i,l) for i in range(gK()))-sum(oZ(s,i,k)*o3(s,i,l) for i in range(gK()))
assert hN()<=gK()
assert all(0<odl(s) for s in range(2))
assert all(psd(gK(),lambda k,l: oF(s,k,l)-((oH(s,k,l) if l<hN() else real(0)) if k<hN() else real(0))) for s in range(2))

def wn(l:Nat)->Nat: ...
def tau()->Real: ...
def hep(a:Nat)->Real: ...
def hco(a:Nat)->Real: ...
def klb(k:Nat)->Real: ...
def kco(k:Nat)->Real: ...
def eta()->Real: ...
def rN()->Nat: ...
def qN()->Nat: ...
def rx(a:Nat,i:Nat)->Real:
    return hep(a)/nZ(a)*exp(i/2000)
def rF(a:Nat,u:Real,v:Real,m:Real)->Real:
    return hco(a)+hep(a)*(3*m-2*u)/m**3+sum(glow(-(tau()*wco(l)),ga(wown(l)),u,v) if wn(l)==a else real(0) for l in range(wN()))
assert 0<tau() and tau()+8*sum(hep(a) for a in range(3))<=1 and oe(0)<=oe(1)
assert all(wn(l)<5 and (3<=wn(l) or (gnuc(wown(l))==wn(l) and wco(l)<=0)) and (wn(l)<3 or gla(wown(l))==klb(wn(l)-3)) for l in range(wN()))
assert all(0<hep(a) and 0<hco(a) and nZ(a)/rx(a,rN())<=hco(a) and all(nZ(a)/rx(a,i)<=rF(a,rx(a,i),rx(a,i+1),rx(a,i)) and nZ(a)/rx(a,i+1)<=rF(a,rx(a,i+1),rx(a,i),rx(a,i)) for i in range(rN())) for a in range(3))
assert all(0<kco(k) for k in range(2))
def qx(i:Nat)->Real:
    return (exp(i/100000)-1)/20
def qS(u:Real,v:Real)->Real:
    return s0()+sum(glow(sco(k),sa(k),u,v) for k in range(sN()))
def qK(u:Real)->Real:
    return sum(kco(k)*exp(-(exp(klb(k))*u**2)) for k in range(2))
def qok(s:Real,v:Real)->Nat:
    return 1 if 0<s and 1<=s*v else 0
assert all(qok(min(qS(qx(i),qx(i+1)),qS(qx(i+1),qx(i))),1/qx(i+1)+eta()-qK(qx(i)))==1 for i in range(qN()))
assert qok(s0()-sum(abs(sco(k))*exp(-(sa(k)*qx(qN())**2)) for k in range(sN())),eta()-qK(qx(qN())))==1
def oq(k:Nat,l:Nat)->Real:
    return tau()*wco(l)/kco(k) if wn(l)==3+k else real(0)
def oCo()->Real:
    return sum(7*kco(k)/2+sum(oq(k,l)*(kco(k)*exp(-(exp(klb(k))*dd(gx(wown(l),0)-gx(wown(m),0),gx(wown(l),1)-gx(wown(m),1),gx(wown(l),2)-gx(wown(m),2)))))*oq(k,m) for l in range(wN()) for m in range(wN()))/2 for k in range(2))
assert all(k<l_N() and gla(k)==l_la(k) and gx(k,0)==l_x(k,0) and gx(k,1)==l_x(k,1) and gx(k,2)==l_x(k,2) for k in range(hN()))
@table(2,hN(),l_N())
def oE(s:Nat,k:Nat,i:Nat)->Real:
    return kd(k,i)+sgn(s)*kd(l_m(k),i)
@table(2,hN(),l_N())
def oHE(s:Nat,k:Nat,i:Nat)->Real:
    return sum(oH(s,k,l)*oE(s,l,i) for l in range(hN()))
def Hf(i:Nat,j:Nat)->Real:
    return tau()*sum(oE(s,k,i)*oHE(s,k,j) for s in range(2) for k in range(hN()))
def E1()->Real:
    return Enn-oCo()-21*eta()+tau()*(6*oe(0)+oe(1))-7*sum(hco(a) for a in range(3))

def tN()->Nat: ...
def tR()->Nat: ...
def ts(t:Nat)->Nat: ...
def tA(t:Nat,i:Nat,a:Nat)->Real: ...
def tB(t:Nat,i:Nat,a:Nat)->Real: ...
def tY(t:Nat,a:Nat)->Real: ...
def bk(a:Nat)->Nat: ...
def bp(a:Nat)->Nat: ...
def bi(b:Nat,i:Nat)->Nat: ...
def bn(b:Nat)->Nat: ...
def bep()->Real: ...
@table(tN(),l_N(),l_N())
def tT(t:Nat,i:Nat,j:Nat)->Real:
    return sum(tA(t,i,a)*tB(t,j,a)+sgn(ts(t))*(tB(t,i,a)*tA(t,j,a)) for a in range(tR()))
@table(l_N(),l_N(),tN())
def tK0(i:Nat,k:Nat,t:Nat)->Real:
    return sum(tT(t,j,l)*l_Q(l_rp(i,j),l_fl(i,j),k,l) for j in range(l_N()) for l in range(l_N())) if k<=i else real(0)
@table(tN(),l_N(),l_N())
def tK(t:Nat,i:Nat,k:Nat)->Real:
    return tK0(i,k,t) if k<=i else sgn(ts(t))*tK0(k,i,t)
@table(tN(),l_N(),l_M())
def tK2(t:Nat,i:Nat,q:Nat)->Real:
    return sum(l_U(q,k)*tK(t,i,k) for k in range(l_N()))
@table(tN(),tN())
def tS(t:Nat,u:Nat)->Real:
    return sum(tT(t,i,k)*tK(u,i,k) for i in range(l_N()) for k in range(l_N()))
def tb(t:Nat,a:Nat)->Real:
    return sum(l_U(a//l_M(),i)*tK2(t,i,a%l_M()) for i in range(l_N()))
@table(tN(),l_M()*l_M())
def tZ(t:Nat,a:Nat)->Real:
    return tb(t,a)+(sum(tS(t,u)*tY(u,a) for u in range(tN()))+tY(t,a))/2
def sw(a:Nat)->Nat:
    return a%l_M()*l_M()+a//l_M()
@table(l_M()*l_M(),2)
def oc(a:Nat,k:Nat)->Real:
    return (real(1) if k==0 else real(0)) if sw(a)==a else -sqrt(0.5) if k==0 and sw(a)<a else sqrt(0.5)
def Wf(a:Nat,c:Nat)->Real:
    return Wz(a//l_M(),a%l_M(),c//l_M(),c%l_M())+Wz(a%l_M(),a//l_M(),c%l_M(),c//l_M())
def Wv(a:Nat,c:Nat)->Real:
    return (Wf(a,c)+Wf(c,a))/2
@table(l_M()*l_M(),l_M()*l_M())
def Se(a:Nat,c:Nat)->Real:
    return l_g(a//l_M(),c//l_M(),a%l_M(),c%l_M())+sum(tY(t,a)*tZ(t,c) for t in range(tN()))+sum(tZ(t,a)*tY(t,c) for t in range(tN()))
def SW(f:Nat,a:Nat,c:Nat)->Real:
    return Se(a,c) if f==0 else Wv(a,c)
def SWh(f:Nat,a:Nat,c:Nat)->Real:
    return oc(a,0)*(oc(c,0)*SW(f,a,c)+oc(c,1)*SW(f,a,sw(c)))+oc(a,1)*(oc(c,0)*SW(f,sw(a),c)+oc(c,1)*SW(f,sw(a),sw(c)))
assert all(bk(a)<4 and bp(a)<bn(bk(a)) and bi(bk(a),bp(a))==a for a in range(l_M()*l_M()))
assert all(bi(b,i)<l_M()*l_M() and bk(bi(b,i))==b and bp(bi(b,i))==i for b in range(4) for i in range(bn(b)))
@table(2,4,bn(0),bn(0))
def Bl(f:Nat,b:Nat,i:Nat,j:Nat)->Real:
    return SWh(f,bi(b,max(i,j)),bi(b,min(i,j)))+bep()*kd(max(i,j),min(i,j)) if max(i,j)<bn(b) else real(0)
assert 0<bep()
assert all(show(sum((SWh(f,a,c)-(Bl(f,bk(a),bp(a),bp(c)) if bk(c)==bk(a) else real(0))+bep()*kd(a,c))**2 for a in range(l_M()*l_M()) for c in range(l_M()*l_M())))<=bep()**2 for f in range(2))
@table(4,bn(0),bn(0))
def BW(b:Nat,j:Nat,k:Nat)->Real:
    return sum(Bl(1,b,k,l)*Bl(0,b,j,l) for l in range(bn(b))) if max(j,k)<bn(b) else real(0)
def BM(b:Nat,i:Nat,j:Nat)->Real:
    return Bl(0,b,i,j)-sum(Bl(0,b,i,k)*BW(b,j,k) for k in range(bn(b)))-bep()*kd(i,j)
assert all(psd(bn(b),lambda i,j: 2*BM(b,i,j) if j<i else BM(b,i,j) if j==i else real(0)) for b in range(4))
@table(tN(),l_N(),tR())
def tSB(t:Nat,i:Nat,a:Nat)->Real:
    return sum(l_S(i,j)*tB(t,j,a) for j in range(l_N()))
@table(tN())
def tn(t:Nat)->Real:
    return sum(tB(t,i,a)*tSB(t,i,a) for a in range(tR()) for i in range(l_N()))
assert all((2 if ts(t)==0 else 4)*tn(t)<=1 for t in range(tN()))
@table(l_M(),l_N())
def hU(a:Nat,j:Nat)->Real:
    return sum(hz(a,c)*l_U(c,j) for c in range(l_M()))
assert psd(l_N(),lambda i,j: Hf(i,j)-sum(tA(t,i,a)*tA(t,j,a) for t in range(tN()) for a in range(tR()))-sum(l_U(a,i)*hU(a,j) for a in range(l_M())))

def u_N()->Nat: ...
def u_M()->Nat: ...
def u_D()->Nat: ...
def u_la(i:Nat)->Real: ...
def u_x(i:Nat,k:Nat)->Real: ...
def u_m(i:Nat)->Nat: ...
def u_di(d:Nat)->Nat: ...
def u_dj(d:Nat)->Nat: ...
def u_rp(i:Nat,j:Nat)->Nat: ...
def u_fl(i:Nat,j:Nat)->Nat: ...
def u_par(p:Nat)->Nat: ...
def u_C(p:Nat,i:Nat)->Real: ...
@table(u_N())
def u_a(i:Nat)->Real:
    return exp(u_la(i))
def u_d(i:Nat,j:Nat)->Real:
    return dd(u_x(i,0)-u_x(j,0),u_x(i,1)-u_x(j,1),u_x(i,2)-u_x(j,2))
def u_cn(i:Nat,j:Nat,k:Nat)->Real:
    return cen(u_a(i),u_x(i,k),u_a(j),u_x(j,k))
@table(u_D(),3)
def u_P(d:Nat,k:Nat)->Real:
    return u_cn(u_di(d),u_dj(d),k)
@table(u_D())
def u_p(d:Nat)->Real:
    return u_a(u_di(d))+u_a(u_dj(d))
@table(u_D())
def u_K(d:Nat)->Real:
    return gk(u_a(u_di(d)),u_a(u_dj(d)),u_d(u_di(d),u_dj(d)))
def u_mm(u:Nat,i:Nat)->Nat:
    return i if u==0 else u_m(i)
assert all(u_m(i)<u_N() and u_m(u_m(i))==i and u_la(u_m(i))==u_la(i) and u_x(u_m(i),0)==u_x(i,0) and u_x(u_m(i),1)==u_x(i,1) and u_x(u_m(i),2)==-u_x(i,2) for i in range(u_N()))
assert all(u_di(d)<u_N() and u_dj(d)<u_N() for d in range(u_D()))
assert all(u_rp(i,j)<u_D() and u_fl(i,j)<2 and ((u_mm(u_fl(i,j),u_di(u_rp(i,j)))==i and u_mm(u_fl(i,j),u_dj(u_rp(i,j)))==j) or (u_mm(u_fl(i,j),u_di(u_rp(i,j)))==j and u_mm(u_fl(i,j),u_dj(u_rp(i,j)))==i)) for i in range(u_N()) for j in range(u_N()))
assert all(u_par(p)<2 and all(u_C(p,u_m(i))==sgn(u_par(p))*u_C(p,i) for i in range(u_N())) for p in range(u_M()))
@table(u_N(),u_N())
def u_S(i:Nat,j:Nat)->Real:
    return gov(u_a(i),u_a(j),u_d(i,j))
@table(u_M(),u_N())
def u_SC(i:Nat,p:Nat)->Real:
    return sum(u_S(p,q)*u_C(i,q) for q in range(u_N()))
@table(u_M(),u_M())
def u_W(i:Nat,j:Nat)->Real:
    return sum(u_C(j,p)*u_SC(i,p) for p in range(u_N()))-sum(u_W(k,j)*u_W(k,i)/u_W(k,k) for k in range(i))
@table(u_M(),u_N())
def u_U(i:Nat,p:Nat)->Real:
    return (u_C(i,p)-sum(u_W(k,i)/sqrt(u_W(k,k))*u_U(k,p) for k in range(i)))/sqrt(u_W(i,i))
assert all(0<u_W(i,i) for i in range(u_M()))
def b0(x:Real)->Real:
    return boys(0,x) if x<0.0001 else sqrt(pi/x)/2*erf(sqrt(x))
def u_ker(d:Nat,e:Nat,r:Real)->Real:
    p=u_p(d)
    q=u_p(e)
    return 2*pi**2*sqrt(pi/(p+q))/(p*q)*b0(p*q/(p+q)*r)
def u_J(d:Nat,e:Nat,u:Nat)->Real:
    return u_K(d)*u_K(e)*u_ker(d,e,dd(u_P(d,0)-u_P(e,0),u_P(d,1)-u_P(e,1),u_P(d,2)-(u_P(e,2) if u==0 else -u_P(e,2))))
@table(u_D())
def u_pl(d:Nat)->Nat:
    return 1 if u_m(u_di(d))==u_di(d) and u_m(u_dj(d))==u_dj(d) else 0
@table(u_D(),u_D()+1)
def u_T(d:Nat,e:Nat)->Real:
    return u_J(d,e,0) if e<=d else real(0) if u_pl(d)==1 else u_J(d,e-1,1)
def u_Q(d:Nat,u:Nat,k:Nat,l:Nat)->Real:
    e=u_rp(k,l)
    return u_T(max(d,e),min(d,e)) if u==u_fl(k,l) or u_pl(min(d,e))==1 else u_T(min(d,e),max(d,e)+1)
@table(u_D(),u_N(),u_M())
def u_X1(d:Nat,k:Nat,s:Nat)->Real:
    return sum(u_Q(d,0,k,l)*u_U(s,l) for l in range(k))+u_Q(d,0,k,k)*u_U(s,k)/2
@table(u_D(),u_M(),u_M())
def u_X2(d:Nat,r:Nat,s:Nat)->Real:
    return sum(u_U(r,k)*u_X1(d,k,s)+u_U(s,k)*u_X1(d,k,r) for k in range(u_N())) if s<=r else real(0)
def u_Y(i:Nat,j:Nat,r:Nat,s:Nat)->Real:
    return u_X2(u_rp(i,j),r,s) if u_fl(i,j)==0 or u_par(r)==u_par(s) else -u_X2(u_rp(i,j),r,s)
@table(u_M(),u_M(),u_M(),u_N())
def u_X3(r:Nat,s:Nat,q:Nat,i:Nat)->Real:
    return sum(u_Y(i,j,r,s)*u_U(q,j) for j in range(i))+u_Y(i,i,r,s)*u_U(q,i)/2 if s<=r and q<=r else real(0)
@table(u_M(),u_M(),u_M(),u_M())
def u_X4(r:Nat,s:Nat,p:Nat,q:Nat)->Real:
    return sum(u_U(p,i)*u_X3(r,s,q,i)+u_U(q,i)*u_X3(r,s,p,i) for i in range(u_N())) if s<=r and q<=p and p<=r else real(0)
def u_g(p:Nat,q:Nat,r:Nat,s:Nat)->Real:
    return u_X4(max(r,s),min(r,s),max(p,q),min(p,q)) if max(p,q)<=max(r,s) else u_X4(max(p,q),min(p,q),max(r,s),min(r,s))

def uT()->Nat: ...
def uK()->Nat: ...
def uo(t:Nat,i:Nat)->Nat: ...
def uc(t:Nat)->Real: ...
def dO(d:Nat,i:Nat)->Nat: ...
def uix(e:Nat)->Nat: ...
def ulo(d:Nat)->Nat: ...
def uln(d:Nat)->Nat: ...
def upm(m:Nat,i:Nat)->Nat:
    return i if i==3 or m//2**(i%4)%2==0 else (i+4)%8
def uso(t:Nat,m:Nat,i:Nat)->Nat:
    return 2*uo(t,upm(m,i))+(0 if i<4 else 1)
def cmp(p:Nat,q:Nat)->Real:
    return 1 if p<q else -1 if q<p else 0
def usg(e:Nat)->Real:
    return prod(cmp(uso(e//8,e%8,i),uso(e//8,e%8,j)) if i<j else real(1) for i in range(7) for j in range(7))
@table(uK())
def dco(d:Nat)->Real:
    return sum(uc((ulo(d)+k)//8)*usg(ulo(d)+k) if uix(ulo(d)+k)==d and ulo(d)+k<uT()*8 else real(0) for k in range(uln(d)))
assert u_M()<=64
assert all(all(uo(t,i)<u_M() for i in range(7)) and prod(sgn(u_par(uo(t,i))) for i in range(7))==-1 for t in range(uT()))
assert all(dO(d,i)<2*u_M() and all(dO(d,j)<dO(d,i) for j in range(i)) for d in range(uK()) for i in range(7))
assert all(uix(e)<uK() and ulo(uix(e))<=e and e<ulo(uix(e))+uln(uix(e)) and (usg(e)==0 or all((prod(0 if uso(e//8,e%8,i)==dO(uix(e),j) else 1 for j in range(7))==0 and prod(0 if uso(e//8,e%8,j)==dO(uix(e),i) else 1 for j in range(7))==0) for i in range(7))) for e in range(uT()*8))
@table(u_N(),u_N())
def uh0(i:Nat,j:Nat)->Real:
    p=u_a(i)+u_a(j)
    return glv(u_a(i),u_a(j),u_d(i,j))-sum(nZ(a)*gk(u_a(i),u_a(j),u_d(i,j))*(2*pi/p*boys(0,p*dd(u_cn(i,j,0)-nX(a,0),u_cn(i,j,1)-nX(a,1),u_cn(i,j,2)-nX(a,2)))) for a in range(3))
@table(u_M(),u_M())
def uh(p:Nat,q:Nat)->Real:
    return sum(u_U(p,i)*uh0(i,j)*u_U(q,j) for i in range(u_N()) for j in range(u_N()))
def sab(i:Nat,j:Nat)->Nat:
    return j if j<i else j+1
@table(uK())
def co0(d:Nat)->Nat:
    return sum(dO(d,k)*128**k for k in range(7))
@table(uK(),7)
def co1(d:Nat,i:Nat)->Nat:
    return sum(dO(d,sab(i,k))*128**k for k in range(6))
@table(uK(),7,6)
def co2(d:Nat,i:Nat,j:Nat)->Nat:
    return sum(dO(d,sab(i,sab(j,k)))*128**k for k in range(5))
@table(uK(),128)
def uoc(d:Nat,p:Nat)->Nat:
    return sum(1 if dO(d,i)==p else 0 for i in range(7))
def ucn(d:Nat,e:Nat)->Nat:
    return sum(uoc(d,dO(e,k)) for k in range(7))
def uhs(p:Nat,q:Nat)->Real:
    return uh(p//2,q//2) if p%2==q%2 else real(0)
def ugs(p:Nat,q:Nat,r:Nat,s:Nat)->Real:
    return u_g(p//2,q//2,r//2,s//2) if p%2==q%2 and r%2==s%2 else real(0)
def uel(d:Nat,e:Nat)->Real:
    return (real(0) if ucn(d,e)<6 else sum(sgn((i+k)%2)*uhs(dO(d,i),dO(e,k)) if co1(d,i)==co1(e,k) else real(0) for i in range(7) for k in range(7)))+sum(real(0) if sum(1 if co2(d,i,j)==co2(e,k,l) else 0 for j in range(6) for l in range(6))==0 else sgn((i+k)%2)*sum(sgn((j+l)%2)*ugs(dO(d,i),dO(e,k),dO(d,sab(i,j)),dO(e,sab(k,l))) if co2(d,i,j)==co2(e,k,l) else real(0) for j in range(6) for l in range(6)) for i in range(7) for k in range(7))/2
def uterm(d:Nat,e:Nat)->Real:
    return real(0) if ucn(d,e)<5 else uel(d,e)*dco(e)
assert all(co0(d)<co0(d+1) for d in range(uK()-1))
def uEn()->Real:
    return sum(dco(d)*(2*sum(uterm(d,e) for e in range(d))+uterm(d,d)) for d in range(uK()))
def uNo()->Real:
    return sum(dco(d)*dco(d) for d in range(uK()))
assert 0<uNo()

assert show(E1()-cz())>=-27.8758
assert show(uEn()/uNo()+Enn)<-27.69558
```

The certificate's arrays, by value or by size: gla: 841; gpos: 841 × 3; gnuc: 841; gN = 841; gK = 431; gC = 472; cvc: 431; wN = 65; wown: 65; wco: 65; kap = 0.15720304984707625; vN = 524; vi: 524; oe = [-0.5050102842375516, -0.3050061241510218]; oP: 2 × 524 × 431; oX: 2 × 431 × 431; hN = 110; oH: 2 × 110 × 110; wn: 65; tau = 0.9999792; hep = [9.99999999e-07, 7.999999992e-07, 7.999999992e-07]; hco = [0.10000000000000002, 0.030000219976360553, 0.06]; klb = [-4.656463480375642, -7.1308988302963465]; kco = [0.085, 0.04]; eta = 2e-05; rN = 39000; ndn = [214, 195, 80]; nd: 3 × 216; uT = 12254; uK = 20004; uo: 12254 × 7; uc: 12254; dO: 20004 × 7; uix: 98032; ulo: 20004; uln: 20004; u_N = 110; u_M = 46; u_D = 3480; u_la: 110; u_x: 110 × 3; u_m: 110; u_di: 3480; u_dj: 3480; u_rp: 110 × 110; u_fl: 110 × 110; u_par: 46; u_C: 46 × 110; l_N = 172; l_M = 57; l_D = 8058; l_la: 172; l_x: 172 × 3; l_m: 172; l_di: 8058; l_dj: 8058; l_rp: 172 × 172; l_fl: 172 × 172; l_par: 57; l_C: 57 × 172; cN = 435; cl: 8058; crep: 435; sN = 12; sla: 12; sco: 12; s0 = 50001.500001; qN = 1250000; tN = 6; tR = 115; ts = [0, 0, 0, 0, 0, 1]; tA: 6 × 172 × 115; tB: 6 × 172 × 115; tY: 6 × 3249; bk: 3249; bp: 3249; bi: 4 × 897; bn = [897, 840, 756, 756]; bep = 1e-09; mA = 5; ….

The calls to `show` printed:

```text
[9.244136116231556e-58 +/- 8.34e-45]
[+/- 4.92e-73]
[-27.87579540302339920968765 +/- 1.64e-24]
[-27.69558160988545285188454 +/- 2.01e-24]
```

## Proof

Comments that start with `-->` or `/->` are Lean's own output: what is new in the first goal and its hypotheses before the next tactic, apart from very long entries. In them, … is a subterm that hasn't changed since that goal or hypothesis was last shown.

```lean
-- Left out here: 1297 repetitive declarations (Config, unit, unitOf, …, admits_confined).
section
noncomputable section
namespace W
open QM Finset Numerics Real
macro "splitI" : tactic => `(tactic| simp (disch := first | fun_prop | (intros; fun_prop)) only [integral_add, integral_sub, integral_finsetSum, integral_const_mul, integral_div, integral_neg])
theorem sc {α M : Type*} [AddCommMonoid M] {s : Finset α} {f g : α → M} (h : ∀ i, f i = g i) : ∑ i ∈ s, f i = ∑ i ∈ s, g i := sum_congr rfl fun i _ => h i
theorem sr {M : Type*} [AddCommMonoid M] {n : ℕ} {f g : ℕ → M} (h : ∀ i < n, f i = g i) : ∑ i ∈ range n, f i = ∑ i ∈ range n, g i := sum_congr rfl fun i hi => h i (mem_range.1 hi)
theorem sl {n : ℕ} {f g : ℕ → ℝ} (h : ∀ i < n, f i ≤ g i) : ∑ i ∈ range n, f i ≤ ∑ i ∈ range n, g i := sum_le_sum fun i hi => h i (mem_range.1 hi)
theorem ic {X : Type*} [MeasureSpace X] {f g : X → ℝ} (h : ∀ x, f x = g x) : ∫ x, f x = ∫ x, g x := by simp only [h]
theorem nsq (A B : Space) : ‖A-B‖^2 = dd (A 0-B 0) (A 1-B 1) (A 2-B 2) := by
  simp [EuclideanSpace.real_norm_sq_eq, Fin.sum_univ_three, dd]; ring
def Rf (r : Space) : Space := !₂[r 0, r 1, -r 2]
@[simp] theorem Rf_Rf (r) : Rf (Rf r) = r := by ext i; fin_cases i <;> simp [Rf]
def RI : Space ≃ₗᵢ[ℝ] Space where
  toFun := Rf
  invFun := Rf
  left_inv := Rf_Rf
  right_inv := Rf_Rf
  map_add' x y := by ext i; fin_cases i <;> simp [Rf, add_comm]
  map_smul' x y := by ext i; fin_cases i <;> simp [Rf]
  norm_map' x := by simp [EuclideanSpace.norm_eq, Fin.sum_univ_three, Rf]
theorem intR (f : Space → ℝ) : ∫ x, f (Rf x) = ∫ x, f x := RI.measurePreserving.integral_comp RI.toHomeomorph.measurableEmbedding f
theorem distR (x y) : ‖Rf x - Rf y‖ = ‖x-y‖ := by rw [← RI.norm_map (x-y), map_sub]; rfl
@[ext] structure G where
  (a x y z : ℝ)
  pos : 0 < a
theorem qd0 (p x) : qm_gauss_derivative 0 p x = 1 := by rw [qm_gauss_derivative]; simp
theorem qd1 (p x) : qm_gauss_derivative 1 p x = -2*p*x := by rw [qm_gauss_derivative]; simp
theorem qd2 (p x) : qm_gauss_derivative 2 p x = 4*p^2*x^2-2*p := by rw [qm_gauss_derivative]; simp [qd0,qd1]; ring
theorem qd3 (p x) : qm_gauss_derivative 3 p x = 12*p^2*x-8*p^3*x^3 := by rw [qm_gauss_derivative]; simp [qd2,qd1]; ring
theorem qd4 (p x) : qm_gauss_derivative 4 p x = 16*p^4*x^4-48*p^3*x^2+12*p^2 := by rw [qm_gauss_derivative]; simp [qd2,qd3]; ring
namespace G
variable (g h : G)
def c : Space := !₂[g.x,g.y,g.z]
def f (p : Space) : ℝ := exp (-g.a*‖p-g.c‖^2)
def d := dd (g.x-h.x) (g.y-h.y) (g.z-h.z)
def mul : G := ⟨g.a+h.a, cen g.a g.x h.a h.x, cen g.a g.y h.a h.y, cen g.a g.z h.a h.z, add_pos g.pos h.pos⟩
def K := gk g.a h.a (g.d h)
def R : G := ⟨g.a,g.x,g.y,-g.z,g.pos⟩
def t (p : Space) : ℝ := (3*g.a-2*g.a^2*‖p-g.c‖^2)*g.f p
@[fun_prop] theorem trial : Trial g.f := by have := g.pos; unfold f; /-> this : 0 < g.a  ⊢ Trial fun p => rexp (-g.a * ‖p - g.c‖ ^ 2) -/ fun_prop (disch := positivity)
@[fun_prop] theorem rapid : Rapid g.f := g.trial.rapid
@[fun_prop] theorem trapid : Rapid g.t := by unfold t; /-> ⊢ Rapid fun p => (3 * g.a - 2 * g.a ^ 2 * ‖p - g.c‖ ^ 2) * g.f p -/ fun_prop
theorem ns (p : Space) : ‖p-g.c‖^2 = dd (p 0-g.x) (p 1-g.y) (p 2-g.z) := nsq _ _
theorem dc : ‖g.c-h.c‖^2 = g.d h := nsq _ _
theorem fmul (p) : g.f p*h.f p = g.K h*(g.mul h).f p := by
  have := add_pos g.pos h.pos
  --> this : 0 < g.a + h.a
  simp only [f,K,gk,← exp_add,ns]; congr 1; simp only [mul,d,dd,cen]; field_simp; /-> ⊢ (-(g.a * ((p.ofLp 0 - g.x) ^ 2 + (p.ofLp 1 - g.y) ^ 2 + (p.ofLp 2 - g.z) ^ 2)) + -(h.a * ((p.ofLp 0 - h.x) ^ 2 + (p.ofLp 1 - h.y) ^ 2 + (p.ofLp 2 - h.z) ^ 2))) * (g.a + h.a) = -(g.a * h.a * ((g.x - h.x) ^ 2 + (g.y - h.y) ^ 2 + (g.z - h.z) ^ 2)) + -((p.ofLp 0 * (g.a + h.a) - (g.a * g.x + h.a * h.x)) ^ 2 + (p.ofLp 1 * (g.a + h.a) - (g.a * g.y + h.a * h.y)) ^ 2 + (p.ofLp 2 * (g.a + h.a) - (g.a * g.z + h.a * h.z)) ^ 2) -/ ring
theorem nR (p) : ‖Rf p-g.c‖^2 = ‖p-g.R.c‖^2 := by simp [ns,R,Rf,dd]; /-> ⊢ (-p.ofLp 2 - g.z) * (-p.ofLp 2 - g.z) = (p.ofLp 2 + g.z) * (p.ofLp 2 + g.z) -/ ring
theorem fR (p) : g.f (Rf p) = g.R.f p := by simp only [f,nR]; /-> ⊢ rexp (-g.a * ‖p - g.R.c‖ ^ 2) = rexp (-g.R.a * ‖p - g.R.c‖ ^ 2) -/ rfl
theorem tR (p) : g.t (Rf p) = g.R.t p := by simp only [t,nR,fR]; /-> ⊢ (3 * g.a - 2 * g.a ^ 2 * ‖p - g.R.c‖ ^ 2) * g.R.f p = (3 * g.R.a - 2 * g.R.a ^ 2 * ‖p - g.R.c‖ ^ 2) * g.R.f p -/ rfl
theorem R0 (h : g.z = 0) : g.R = g := by ext <;> simp [R,h]
theorem fh (p) : g.f p = hermiteGauss g.a 0 (g.c-p) := by rw [hermiteGauss_zero, norm_sub_rev, f]
def e2 : Fin 3 → Fin 3 → ℕ := ![![2,0,0],![0,2,0],![0,0,2]]
theorem th (p) : g.t p = ∑ k, (-1/2) * hermiteGauss g.a (e2 k) (g.c-p) := by
  simp only [hermiteGauss,t,f,norm_sub_rev g.c]
  --> ⊢ (3 * g.a - 2 * g.a ^ 2 * ‖p - g.c‖ ^ 2) * rexp (-g.a * ‖p - g.c‖ ^ 2) = ∑ x, -1 / 2 * ((∏ x_1, qm_gauss_derivative (e2 x x_1) g.a ((g.c - p).ofLp x_1)) * rexp (-g.a * ‖p - g.c‖ ^ 2))
  generalize exp _ = E
  --> E : ℝ  ⊢ … * E = ∑ x, -1 / 2 * (… * E)
  rw [ns]
  --> ⊢ (3 * g.a - 2 * g.a ^ 2 * dd (p.ofLp 0 - g.x) (p.ofLp 1 - g.y) (p.ofLp 2 - g.z)) * E = …
  simp [Fin.sum_univ_three,Fin.prod_univ_three,e2,qd0,qd2,qd4,dd,c]; /-> ⊢ (3 * g.a - 2 * g.a ^ 2 * ((p.ofLp 0 - g.x) * (p.ofLp 0 - g.x) + (p.ofLp 1 - g.y) * (p.ofLp 1 - g.y) + (p.ofLp 2 - g.z) * (p.ofLp 2 - g.z))) * E = -1 / 2 * ((4 * g.a ^ 2 * (g.x - p.ofLp 0) ^ 2 - 2 * g.a) * E) + -1 / 2 * ((4 * g.a ^ 2 * (g.y - p.ofLp 1) ^ 2 - 2 * g.a) * E) + -1 / 2 * ((4 * g.a ^ 2 * (g.z - p.ofLp 2) ^ 2 - 2 * g.a) * E) -/ ring
theorem cube {t : ℝ} (h : 0 ≤ t) : √t^3 = cub t := by rw [pow_succ, sq_sqrt h, cub]
theorem hov (l m) : ∫ p, hermiteGauss g.a l (g.c-p)*hermiteGauss h.a m (h.c-p) = (-1)^(m 0+m 1+m 2)*gov g.a h.a (g.d h)*∏ k, qm_gauss_derivative (l k+m k) (g.a*h.a/(g.a+h.a)) (g.c k-h.c k) := by
  have := add_pos g.pos h.pos
  --> this : 0 < g.a + h.a
  rw [hermiteGauss_overlap g.pos h.pos.le, cube (by positivity), hermiteGauss, dc]; simp [gov]; /-> ⊢ (-1) ^ (m 0 + m 1 + m 2) * cub (π / (g.a + h.a)) * ((∏ k, …) * rexp (-(g.a * h.a / (g.a + h.a) * g.d h))) = (-1) ^ (m 0 + m 1 + m 2) * (cub (π / (g.a + h.a)) * rexp (-(g.a * h.a / (g.a + h.a) * g.d h))) * ∏ x, qm_gauss_derivative (l x + m x) (g.a * h.a / (g.a + h.a)) (g.c.ofLp x - h.c.ofLp x) -/ ring
theorem ov : ∫ p, g.f p*h.f p = gov g.a h.a (g.d h) := by simp [fh,hov,qm_gauss_derivative]
theorem lv : ∫ p, g.t p*h.f p = glv g.a h.a (g.d h) := by
  have := g.pos; have := h.pos
  --> this✝ : 0 < g.a;  this : 0 < h.a
  simp only [th,fh,sum_mul,mul_assoc]
  --> ⊢ ∫ (p : Space), ∑ x, -1 / 2 * (hermiteGauss g.a (e2 x) (g.c - p) * hermiteGauss h.a 0 (h.c - p)) = glv g.a h.a (g.d h)
  rw [integral_finsetSum _ (by intros; /-> i✝ : Fin 3;  a✝ : i✝ ∈ univ  ⊢ Integrable (fun p => -1 / 2 * (hermiteGauss g.a (e2 i✝) (g.c - p) * hermiteGauss h.a 0 (h.c - p))) volume -/ fun_prop (disch := assumption))]
  --> ⊢ ∑ i, ∫ (a : Space), -1 / 2 * (hermiteGauss g.a (e2 i) (g.c - a) * hermiteGauss h.a 0 (h.c - a)) = glv g.a h.a (g.d h)
  simp only [integral_const_mul,hov,glv]; generalize gov _ _ _ = E
  --> E : ℝ
  --> ⊢ ∑ x, -1 / 2 * ((-1) ^ (0 0 + 0 1 + 0 2) * E * ∏ x_1, qm_gauss_derivative (e2 x x_1 + 0 x_1) (g.a * h.a / (g.a + h.a)) (g.c.ofLp x_1 - h.c.ofLp x_1)) = E * (g.a * h.a / (g.a + h.a) * (3 - 2 * (g.a * h.a / (g.a + h.a)) * g.d h))
  simp [Fin.sum_univ_three,Fin.prod_univ_three,e2,qd0,qd2,qd4,dd,c,d]; ring
theorem ll : ∫ p, g.t p*h.t p = gll g.a h.a (g.d h) := by
  have := g.pos; have := h.pos
  --> this✝ : 0 < g.a;  this : 0 < h.a
  simp only [th]
  --> ⊢ ∫ (p : Space), (∑ k, -1 / 2 * hermiteGauss g.a (e2 k) (g.c - p)) * ∑ k, -1 / 2 * hermiteGauss h.a (e2 k) (h.c - p) = gll g.a h.a (g.d h)
  rw [integral_sum_mul_sum _ _ _ _ (by intros; /-> i✝ : Fin 3;  a✝¹ : i✝ ∈ univ;  j✝ : Fin 3;  a✝ : j✝ ∈ univ  ⊢ Integrable (fun x => hermiteGauss g.a (e2 i✝) (g.c - x) * hermiteGauss h.a (e2 j✝) (h.c - x)) volume -/ fun_prop (disch := assumption))]
  --> ⊢ ∑ i, ∑ j, (-1 / 2 * ∫ (x : Space), hermiteGauss g.a (e2 i) (g.c - x) * hermiteGauss h.a (e2 j) (h.c - x)) * (-1 / 2) = gll g.a h.a (g.d h)
  simp only [hov,gll]; generalize gov _ _ _ = E; generalize g.a*h.a/(g.a+h.a) = m
  --> E m : ℝ
  --> ⊢ ∑ x, ∑ x_1, -1 / 2 * ((-1) ^ (e2 x_1 0 + e2 x_1 1 + e2 x_1 2) * E * ∏ x_2, qm_gauss_derivative (e2 x x_2 + e2 x_1 x_2) m (g.c.ofLp x_2 - h.c.ofLp x_2)) * (-1 / 2) = E * (m * m * (15 - 20 * m * g.d h + 4 * (m * g.d h) ^ 2))
  simp [Fin.sum_univ_three,Fin.prod_univ_three,e2,qd0,qd2,qd4,dd,c,d]; ring
theorem green {V u : Space → ℝ} (hV : Weight V) (hu : Trial u) : form₁ V g.f u = ∫ p, (g.t p+V p*g.f p)*u p := by
  have e : g.f = gto g.a g.c 0 := by ext p; /-> p : Space  ⊢ g.f p = gto g.a g.c 0 p -/ simp [f,gto]
  refine green₁ [] hV g.trial hu (by fun_prop) (fun x _ => ?_) fun x _ => ?_
  --> x : Space;  x✝ : x ∉ []  ⊢ ContDiffAt ℝ 2 g.f x
  · exact (contDiff_const.mul ((contDiff_id.sub contDiff_const).norm_sq ℝ)).exp.contDiffAt
  --> x : Space;  x✝ : x ∉ []  ⊢ -lap g.f x / 2 + V x * g.f x = g.t x + V x * g.f x
  · congr 1; rw [e,lap_gto]; simp only [gto,t,f]; generalize exp _ = E
    --> E : ℝ
    --> ⊢ (-∑ x_1, (↑(0 x_1) * (↑(0 x_1) - 1) * ((∏ x_2, (x.ofLp x_2 - g.c.ofLp x_2) ^ Function.update 0 x_1 (0 x_1 - 2) x_2) * E) - 2 * g.a * (2 * ↑(0 x_1) + 1) * ((∏ x_2, (x.ofLp x_2 - g.c.ofLp x_2) ^ 0 x_2) * E) + 4 * g.a ^ 2 * ((∏ x_2, (x.ofLp x_2 - g.c.ofLp x_2) ^ Function.update 0 x_1 (0 x_1 + 2) x_2) * E))) / 2 = (3 * g.a - 2 * g.a ^ 2 * ‖x - g.c‖ ^ 2) * E
    simp [nsq,Fin.sum_univ_three,Fin.prod_univ_three,dd]; /-> ⊢ (-(4 * g.a ^ 2 * ((x.ofLp 2 - g.c.ofLp 2) ^ 2 * E)) + 2 * g.a * E + (-(4 * g.a ^ 2 * ((x.ofLp 1 - g.c.ofLp 1) ^ 2 * E)) + 2 * g.a * E + (-(4 * g.a ^ 2 * ((x.ofLp 0 - g.c.ofLp 0) ^ 2 * E)) + 2 * g.a * E))) / 2 = (3 * g.a - 2 * g.a ^ 2 * ((x.ofLp 0 - g.c.ofLp 0) * (x.ofLp 0 - g.c.ofLp 0) + (x.ofLp 1 - g.c.ofLp 1) * (x.ofLp 1 - g.c.ofLp 1) + (x.ofLp 2 - g.c.ofLp 2) * (x.ofLp 2 - g.c.ofLp 2))) * E -/ ring
theorem poin {u : Space → ℝ} (hu : Trial u) : ∫ p, g.f p*u p^2 ≤ (∫ p, g.f p*gradSq u p)/(2*g.a) + cub (g.a/π)*(∫ p, g.f p*u p)^2 := by
  have h := gaussian_poincare g.pos g.c 1 hu
  --> h : (2 * g.a * ↑1 * ∫ (x : Space), rexp (-g.a * ‖x - g.c‖ ^ 2) * u x ^ 2) - ∑ m ∈ shellsBelow 1, 2 * g.a * (↑1 - ↑(m 0) - ↑(m 1) - ↑(m 2)) * (∫ (x : Space), oscillatorState (fun x => g.a) g.c m x * rexp (-(g.a / 2) * ‖x - g.c‖ ^ 2) * u x) ^ 2 ≤ ∫ (x : Space), rexp (-g.a * ‖x - g.c‖ ^ 2) * gradSq u x
  have := g.pos
  --> this : 0 < g.a
  have e : shellsBelow 1 = {0} := by
    ext m; /-> m : Fin 3 → ℕ  ⊢ m ∈ shellsBelow 1 ↔ m ∈ {0} -/ simp [mem_shellsBelow, funext_iff, Fin.forall_fin_succ, and_assoc]
  have o (x) : oscillatorState (fun _ => g.a) g.c 0 x * exp (-(g.a/2)*‖x-g.c‖^2) = √(√(g.a/π))^3 * g.f x := by
    have : g.f x = (∏ k, exp (-(g.a/2)*(x k-g.c k)^2))*exp (-(g.a/2)*‖x-g.c‖^2) := by
      simp only [f,Fin.prod_univ_three,← exp_add,nsq,dd]; congr 1; ring
    rw [this]; simp [oscillatorState,oscillatorMode,Fin.prod_univ_three]; ring
  --> o : ∀ (x : Space), oscillatorState (fun x => g.a) g.c 0 x * rexp (-(g.a / 2) * ‖x - g.c‖ ^ 2) = √√(g.a / π) ^ 3 * g.f x
  simp only [e,sum_singleton,o] at h
  --> h : … - 2 * g.a * (↑1 - ↑(0 0) - ↑(0 1) - ↑(0 2)) * (∫ (x : Space), √√(g.a / π) ^ 3 * g.f x * u x) ^ 2 ≤ …
  simp only [mul_assoc,integral_const_mul,mul_pow] at h
  --> h : 2 * (g.a * (↑1 * …)) - 2 * (g.a * ((↑1 - ↑(0 0) - ↑(0 1) - ↑(0 2)) * ((√√(g.a / π) ^ 3) ^ 2 * (∫ (a : Space), g.f a * u a) ^ 2))) ≤ …
  rw [pow_right_comm,sq_sqrt (sqrt_nonneg _),cube (by positivity)] at h
  --> h : … - 2 * (g.a * ((↑1 - ↑(0 0) - ↑(0 1) - ↑(0 2)) * (cub (g.a / π) * (∫ (a : Space), g.f a * u a) ^ 2))) ≤ …
  rw [← sub_le_iff_le_add,le_div_iff₀ (by positivity)]
  --> ⊢ ((∫ (p : Space), g.f p * u p ^ 2) - …) * (2 * g.a) ≤ ∫ (p : Space), g.f p * gradSq u p
  simp [f] at h ⊢; linarith
end G
theorem nuc_eq : nuclei = nucleiOf 3 nZ nX := by rfl
theorem Enn_eq : nuclearRepulsion nuclei = Enn := by rw [nuc_eq, nuclearRepulsion_nucleiOf]; /-> ⊢ ∑ a ∈ range 3, ∑ b ∈ range a, nZ a * nZ b / √(∑ k ∈ range 3, (nX a k - nX b k) ^ 2) = Enn -/ rfl
def nP (a : ℕ) : Space := !₂[nX a 0,nX a 1,nX a 2]
def vn (y : Space) : ℝ := -∑ a ∈ range 3, nZ a/‖y-nP a‖
theorem vn_eq (y) : -(nuclei.map fun n => n.1/‖y-n.2‖).sum = vn y := by rw [nuc_eq, sum_nucleiOf]; /-> ⊢ -∑ a ∈ range 3, (nZ a, !₂[nX a 0, nX a 1, nX a 2]).1 / ‖y - (nZ a, !₂[nX a 0, nX a 1, nX a 2]).2‖ = vn y -/ rfl
@[fun_prop] theorem vn_w : Weight vn := by unfold vn; fun_prop
theorem nX2 (a) : nX a 2 = 0 := by simp [nX]
theorem sgn_sq (s) : sgn s*sgn s = 1 := by unfold sgn; split_ifs <;> norm_num
theorem kd_eq (i j) : kd i j = if i = j then 1 else 0 := by simp [kd]

def ip (t u v : ℝ) := (1-t)*u+t*v
theorem ip_le {t u v x y : ℝ} (ht : t ∈ Set.Icc (0:ℝ) 1) (h : u ≤ x) (k : v ≤ y) : ip t u v ≤ ip t x y := by
  unfold ip; nlinarith [ht.1,ht.2]
@[simp] theorem ip_c (t u) : ip t u u = u := by unfold ip; ring
theorem ip_sum (t) (n) (f g : ℕ → ℝ) : ∑ i ∈ range n, ip t (f i) (g i) = ip t (∑ i ∈ range n, f i) (∑ i ∈ range n, g i) := by simp [ip,sum_add_distrib,mul_sum]
theorem le_gup {a t : ℝ} (ha : 0 ≤ a) (ht : t ∈ Set.Icc (0:ℝ) 1) (u v) : exp (-a*ip t u v^2) ≤ ip t (gup a u v) (gup a v u) := by
  simp only [gup,sub_sq_comm v u,min_comm v u,max_comm v u]
  --> ⊢ rexp (-a * ip t u v ^ 2) ≤ ip t (if a * (u - v) ^ 2 < 1 then rexp (-(a * u ^ 2) + a * (u - v) ^ 2 / 4) else rexp (-(a * max 0 (max (min u v) (-max u v)) ^ 2))) (if a * (u - v) ^ 2 < 1 then rexp (-(a * v ^ 2) + a * (u - v) ^ 2 / 4) else rexp (-(a * max 0 (max (min u v) (-max u v)) ^ 2)))
  split_ifs
  --> h✝ : a * (u - v) ^ 2 < 1  ⊢ rexp (-a * ip t u v ^ 2) ≤ ip t (rexp …) (rexp …)
  · refine le_trans (exp_le_exp.2 ?_) (convexOn_exp.2 trivial trivial (sub_nonneg.2 ht.2) ht.1 (by ring))
    --> ⊢ -a * ip t u v ^ 2 ≤ (1 - t) • (-(a * u ^ 2) + a * (u - v) ^ 2 / 4) + t • (-(a * v ^ 2) + a * (u - v) ^ 2 / 4)
    simp only [ip,smul_eq_mul]; /-> ⊢ -a * ((1 - t) * u + t * v) ^ 2 ≤ (1 - t) * … + t * … -/ nlinarith [mul_nonneg ha (sq_nonneg ((u-v)*(t-1/2)))]
  --> h✝ : ¬a * (u - v) ^ 2 < 1  ⊢ rexp (-a * ip t u v ^ 2) ≤ ip t (rexp …) (rexp …)
  · rw [ip_c,exp_le_exp,neg_mul,neg_le_neg_iff,← sq_abs (ip _ _ _)]
    --> ⊢ a * max 0 (max (min u v) (-max u v)) ^ 2 ≤ a * |ip t u v| ^ 2
    have h1 := ip_le ht (min_le_left u v) (min_le_right u v)
    --> h1 : ip t (min u v) (min u v) ≤ ip t u v
    have h2 := ip_le ht (le_max_left u v) (le_max_right u v)
    --> h2 : ip t u v ≤ ip t (max u v) (max u v)
    rw [ip_c] at h1 h2
    --> h1 : min u v ≤ ip t u v;  h2 : ip t u v ≤ max u v
    refine mul_le_mul_of_nonneg_left (pow_le_pow_left₀ (by simp) (max_le (by simp) (max_le (h1.trans (le_abs_self _)) ?_)) 2) ha
    --> ⊢ -max u v ≤ |ip t u v|
    linarith [neg_le_abs (ip t u v)]
theorem glo_nn (a u v) : 0 ≤ glo a u v := by
  simp only [glo]; split_ifs with h
  --> h : |a * ((u + v) / 2) * (u - v)| < 1 - a * (u - v) ^ 2 / 4
  --> ⊢ 0 ≤ rexp (-(a * ((u + v) / 2) ^ 2)) * (1 - a * (u - v) ^ 2 / 4 - a * ((u + v) / 2) * (u - v))
  · exact mul_nonneg (exp_pos _).le (by linarith [(abs_lt.1 h).2])
  --> h : ¬|a * ((u + v) / 2) * (u - v)| < 1 - a * (u - v) ^ 2 / 4  ⊢ 0 ≤ 0
  · simp
theorem glo_le {a t : ℝ} (ha : 0 ≤ a) (ht : t ∈ Set.Icc (0:ℝ) 1) (u v) : ip t (glo a u v) (glo a v u) ≤ exp (-a*ip t u v^2) := by
  simp only [glo,sub_sq_comm v u,add_comm v u,abs_mul,abs_sub_comm v u]
  --> ⊢ ip t (if |a| * |(u + v) / 2| * |u - v| < 1 - a * (u - v) ^ 2 / 4 then rexp (-(a * ((u + v) / 2) ^ 2)) * (1 - a * (u - v) ^ 2 / 4 - a * ((u + v) / 2) * (u - v)) else 0) (if |a| * |(u + v) / 2| * |u - v| < 1 - a * (u - v) ^ 2 / 4 then rexp (-(a * ((u + v) / 2) ^ 2)) * (1 - a * (u - v) ^ 2 / 4 - a * ((u + v) / 2) * (v - u)) else 0) ≤ rexp (-a * ip t u v ^ 2)
  split_ifs
  --> h✝ : |a| * |(u + v) / 2| * |u - v| < 1 - a * (u - v) ^ 2 / 4
  --> ⊢ ip t (rexp (-(a * ((u + v) / 2) ^ 2)) * …) (rexp (-(a * ((u + v) / 2) ^ 2)) * …) ≤ rexp (-a * ip t u v ^ 2)
  · rw [show -a*ip t u v^2 = -(a*((u+v)/2)^2)+(a*((u+v)/2)^2-a*ip t u v^2) by ring,exp_add]
    --> ⊢ … ≤ rexp (-(a * ((u + v) / 2) ^ 2)) * rexp (a * ((u + v) / 2) ^ 2 - a * ip t u v ^ 2)
    refine le_trans ?_ (mul_le_mul_of_nonneg_left (add_one_le_exp _) (exp_pos _).le)
    --> ⊢ … ≤ rexp (-(a * ((u + v) / 2) ^ 2)) * (a * ((u + v) / 2) ^ 2 - a * ip t u v ^ 2 + 1)
    have := mul_nonneg (exp_pos (-(a*((u+v)/2)^2))).le (mul_nonneg (mul_nonneg ha (sq_nonneg (u-v))) (mul_nonneg ht.1 (sub_nonneg.2 ht.2)))
    --> this : 0 ≤ rexp (-(a * ((u + v) / 2) ^ 2)) * (a * (u - v) ^ 2 * (t * (1 - t)))
    generalize exp _ = E at *
    --> E : ℝ;  this : 0 ≤ E * (a * (u - v) ^ 2 * (t * (1 - t)))  ⊢ ip t (E * …) (E * …) ≤ E * …
    unfold ip; /-> ⊢ (1 - t) * … + t * … ≤ E * (a * ((u + v) / 2) ^ 2 - a * ((1 - t) * u + t * v) ^ 2 + 1) -/ linarith
  --> h✝ : ¬|a| * |(u + v) / 2| * |u - v| < 1 - a * (u - v) ^ 2 / 4  ⊢ ip t 0 0 ≤ rexp (-a * ip t u v ^ 2)
  · simp [exp_nonneg]
theorem glow_le {a t : ℝ} (ha : 0 ≤ a) (ht : t ∈ Set.Icc (0:ℝ) 1) (c u v) : ip t (glow c a u v) (glow c a v u) ≤ c*exp (-a*ip t u v^2) := by
  have := glo_le ha ht u v; have := le_gup ha ht u v
  --> this✝ : ip t (glo a u v) (glo a v u) ≤ rexp (-a * ip t u v ^ 2)
  --> this : rexp (-a * ip t u v ^ 2) ≤ ip t (gup a u v) (gup a v u)
  generalize exp _ = E at *
  --> E : ℝ;  this✝ : ip t (glo a u v) (glo a v u) ≤ E;  this : E ≤ ip t (gup a u v) (gup a v u)
  --> ⊢ ip t (glow c a u v) (glow c a v u) ≤ c * E
  unfold glow ip at *; /-> this✝ : (1 - t) * glo a u v + t * glo a v u ≤ E;  this : E ≤ (1 - t) * gup a u v + t * gup a v u  ⊢ (((1 - t) * if 0 < c then c * glo a u v else c * gup a u v) + t * if 0 < c then c * glo a v u else c * gup a v u) ≤ c * E -/ split_ifs <;> nlinarith
theorem cell (x : ℕ → ℝ) (n : ℕ) {r : ℝ} (h0 : x 0 ≤ r) (h1 : r < x n) : ∃ i < n, ∃ t ∈ Set.Icc (0:ℝ) 1, r = ip t (x i) (x (i+1)) ∧ x i ≤ r ∧ r ≤ x (i+1) := by
  induction n with
  --> h1 : r < x 0  ⊢ ∃ i < 0, ∃ t ∈ Set.Icc 0 1, r = ip t (x i) (x (i + 1)) ∧ x i ≤ r ∧ r ≤ x (i + 1)
  | zero => linarith
  | succ n ih =>
    --> ih : r < x n → ∃ i < n, ∃ t ∈ Set.Icc 0 1, r = ip t (x i) (x (i + 1)) ∧ x i ≤ r ∧ r ≤ x (i + 1)
    --> h1 : r < x (n + 1)
    --> ⊢ ∃ i < n + 1, ∃ t ∈ Set.Icc 0 1, r = ip t (x i) (x (i + 1)) ∧ x i ≤ r ∧ r ≤ x (i + 1)
    by_cases h : r < x n
    --> h : r < x n
    · obtain ⟨i,hi,H⟩ := ih h; /-> i : ℕ;  hi : i < n;  H : ∃ t ∈ Set.Icc 0 1, r = ip t (x i) (x (i + 1)) ∧ x i ≤ r ∧ r ≤ x (i + 1) -/ exact ⟨i,by omega,H⟩
    --> h : ¬r < x n
    have : 0 < x (n+1)-x n := by linarith
    exact ⟨n,by omega,(r-x n)/(x (n+1)-x n),⟨div_nonneg (by linarith) this.le,(div_le_one this).2 (by linarith)⟩,by unfold ip; field_simp; ring,by linarith,h1.le⟩

def mv (n : ℕ) (A : ℕ → ℕ → ℝ) (y : ℕ → ℝ) (i : ℕ) := ∑ k ∈ range n, A i k*y k
def dt (n : ℕ) (x y : ℕ → ℝ) := ∑ k ∈ range n, x k*y k
theorem mv_mv (n m A B y i) : mv n A (mv m B y) i = mv m (fun i k => ∑ j ∈ range n, A i j*B j k) y i := by
  simp only [mv,mul_sum,sum_mul,mul_assoc]; /-> ⊢ ∑ k ∈ range n, ∑ i_1 ∈ range m, A i k * (B k i_1 * y i_1) = ∑ x ∈ range m, ∑ x_1 ∈ range n, A i x_1 * (B x_1 x * y x) -/ exact sum_comm
theorem quad_dt (n A y) : quad n A y = dt n y (mv n A y) := by simp only [quad,dt,mv,mul_sum,mul_assoc]
theorem dt_mv (n m A B y) : dt n (mv m A y) (mv m B y) = quad m (fun k l => ∑ i ∈ range n, A i k*B i l) y := by
  simp only [dt,mv,sum_mul_sum]; simp only [quad,mul_sum,sum_mul]; rw [← sum_comm_cycle]; exact sc fun _ => sc fun _ => sc fun _ => by ring
theorem dt_add (n x) (y z : ℕ → ℝ) : dt n x (fun i => y i+z i) = dt n x y+dt n x z := by simp [dt,mul_add,sum_add_distrib]
theorem quad_kd (n y) : quad n kd y = dt n y y := sr fun i hi => by simp [kd_eq,hi]
theorem quad_cg {n A B} (h : ∀ i < n, ∀ j < n, A i j = B i j) (y) : quad n A y = quad n B y := sr fun i hi => sr fun j hj => by rw [h i hi j hj]
theorem tri_sum (n : ℕ) (F : ℕ → ℕ → ℝ) : ∑ i ∈ range n, ∑ j ∈ range n, F i j = ∑ i ∈ range n, (∑ j ∈ range i, (F i j+F j i) + F i i) := by
  induction n with
  | zero => simp
  | succ n ih => simp only [sum_range_succ,sum_add_distrib] at *; linarith
theorem mm_symm {F : ℕ → ℕ → ℝ} {i j} (h : F i j = F j i) : F (max i j) (min i j) = F i j := by
  rcases le_total i j with k | k <;> simp [k,h]
def lc (n : ℕ) (f : ℕ → Space → ℝ) (c : ℕ → ℝ) (p : Space) := ∑ i ∈ range n, c i*f i p
theorem lc_r {n f} (h : ∀ i, Rapid (f i)) (c) : Rapid (lc n f c) := by unfold lc; /-> ⊢ Rapid fun p => ∑ i ∈ range n, c i * f i p -/ fun_prop
theorem lc_t {n f} (h : ∀ i, Trial (f i)) (c) : Trial (lc n f c) := by unfold lc; fun_prop
theorem lc_i {n f} {u : Space → ℝ} (h : ∀ i, Rapid (f i)) (hu : Rapid u) (c) : ∫ p, lc n f c p*u p = dt n c fun i => ∫ p, f i p*u p := by
  simp only [lc,dt,sum_mul,mul_assoc]; /-> ⊢ ∫ (p : Space), ∑ x ∈ range n, c x * (f x p * u p) = ∑ x ∈ range n, c x * ∫ (p : Space), f x p * u p -/ splitI
theorem lc_ii {n m f g} {A : ℕ → ℕ → ℝ} (h : ∀ i, Rapid (f i)) (hu : ∀ i, Rapid (g i)) (e : ∀ i j, ∫ p, f i p*g j p = A i j) (c d) : ∫ p, lc n f c p*lc m g d p = dt n c (mv m A d) := by
  unfold lc; rw [integral_sum_mul_sum _ _ _ _ (by intros; fun_prop)]; /-> ⊢ ∑ i ∈ range n, ∑ j ∈ range m, (c i * ∫ (x : Space), f i x * g j x) * d j = dt n c (mv m A d) -/ simp only [e,dt,mv,mul_sum,mul_assoc]
end W
end
end

-- Module Two
section
noncomputable section
namespace W
open QM Finset Numerics Real
structure Ker where
  k : Space → ℝ
  w : Weight k
  F : ℝ → ℝ → ℝ → ℝ
  sy : ∀ a b d, F a b d = F b a d
  ev : ∀ g h : G, ∫ x, ∫ y, g.f x*h.f y*k (x-y) = F g.a h.a (g.d h)
theorem G.dcm (g h : G) : g.d h = h.d g := by simp only [G.d,dd]; /-> ⊢ (g.x - h.x) * (g.x - h.x) + (g.y - h.y) * (g.y - h.y) + (g.z - h.z) * (g.z - h.z) = (h.x - g.x) * (h.x - g.x) + (h.y - g.y) * (h.y - g.y) + (h.z - g.z) * (h.z - g.z) -/ ring
theorem G.mc (g h : G) : g.mul h = h.mul g := by ext <;> simp [G.mul,cen,add_comm]
theorem G.Kc (g h : G) : g.K h = h.K g := by simp only [G.K,gk,g.dcm h,mul_comm g.a,add_comm g.a]
theorem G.dR (g h : G) : g.R.d h.R = g.d h := by simp only [G.d,dd,G.R]; /-> ⊢ (g.x - h.x) * (g.x - h.x) + (g.y - h.y) * (g.y - h.y) + (-g.z - -h.z) * (-g.z - -h.z) = (g.x - h.x) * (g.x - h.x) + (g.y - h.y) * (g.y - h.y) + (g.z - h.z) * (g.z - h.z) -/ ring
theorem G.mR (g h : G) : g.R.mul h.R = (g.mul h).R := by ext <;> simp [G.mul,cen,G.R]; /-> ⊢ (-(g.a * g.z) + -(h.a * h.z)) / (g.a + h.a) = -((g.a * g.z + h.a * h.z) / (g.a + h.a)) -/ ring
theorem G.KR (g h : G) : g.R.K h.R = g.K h := by simp only [G.K,G.dR]; /-> ⊢ gk g.R.a h.R.a (g.d h) = gk g.a h.a (g.d h) -/ rfl
theorem G.RR (g : G) : g.R.R = g := by ext <;> simp [G.R]
namespace Ker
variable (K : Ker) (a b c d : G)
def E := a.K b*c.K d*K.F (a.mul b).a (c.mul d).a ((a.mul b).d (c.mul d))
theorem E1 : K.E a b c d = K.E b a c d := by simp only [E,a.mc b,a.Kc b]
theorem E3 : K.E a b c d = K.E c d a b := by rw [E,K.sy,G.dcm,mul_comm (a.K b),E]
theorem E2 : K.E a b c d = K.E a b d c := by rw [E3,E1,E3]
theorem ER : K.E a.R b.R c.R d.R = K.E a b c d := by simp only [E,G.mR,G.KR,G.dR]; /-> ⊢ a.K b * c.K d * K.F (a.mul b).R.a (c.mul d).R.a ((a.mul b).d (c.mul d)) = a.K b * c.K d * K.F (a.mul b).a (c.mul d).a ((a.mul b).d (c.mul d)) -/ rfl
theorem ER' : K.E a.R b.R c d = K.E a b c.R d.R := by rw [← ER,G.RR,G.RR]
theorem EI : ∫ x, ∫ y, a.f x*b.f x*(c.f y*d.f y)*K.k (x-y) = K.E a b c d := by
  rw [E,← K.ev]; simp only [G.fmul,← integral_const_mul]; /-> ⊢ ∫ (x : Space) (y : Space), a.K b * (a.mul b).f x * (c.K d * (c.mul d).f y) * K.k (x - y) = ∫ (a_1 : Space) (a_2 : Space), a.K b * c.K d * ((a.mul b).f a_1 * (c.mul d).f a_2 * K.k (a_1 - a_2)) -/ exact ic fun _ => ic fun _ => by ring
theorem EI2 (n) (g : ℕ → G) (a b : ℕ × ℕ → ℝ) : ∫ x, ∫ y, (∑ i ∈ range n ×ˢ range n, a i*((g i.1).f x*(g i.2).f x))*(∑ i ∈ range n ×ˢ range n, b i*((g i.1).f y*(g i.2).f y))*K.k (x-y) = ∑ i ∈ range n ×ˢ range n, a i*∑ j ∈ range n ×ˢ range n, b j*K.E (g i.1) (g i.2) (g j.1) (g j.2) := by
  rw [interaction_sum_sum K.w _ _ _ _ (by intros; fun_prop) (by intros; fun_prop)]; /-> ⊢ ∑ i ∈ range n ×ˢ range n, a i * ∑ j ∈ range n ×ˢ range n, b j * ∫ (x : Space) (y : Space), (g i.1).f x * (g i.2).f x * ((g j.1).f y * (g j.2).f y) * K.k (x - y) = … -/ simp only [EI]
end Ker
def B2 (n : ℕ) (u v : ℕ → ℝ) (F : ℕ → ℕ → ℝ) := ∑ i ∈ range n, ∑ j ∈ range n, u i*v j*F i j
theorem B2_c {n u v F G} (h : ∀ i < n, ∀ j < n, F i j = G i j) : B2 n u v F = B2 n u v G := sr fun i hi => sr fun j hj => by rw [h i hi j hj]
theorem B2_s {n u v F} : B2 n u v F = B2 n v u fun i j => F j i := by
  unfold B2; rw [sum_comm]; /-> ⊢ ∑ y ∈ range n, ∑ x ∈ range n, u x * v y * F x y = ∑ i ∈ range n, ∑ j ∈ range n, v i * u j * (fun i j => F j i) i j -/ exact sc fun _ => sc fun _ => by ring
theorem s4 {M : Type*} [AddCommMonoid M] {a b c d : Finset ℕ} (F : ℕ → ℕ → ℕ → ℕ → M) : ∑ i ∈ a, ∑ j ∈ b, ∑ k ∈ c, ∑ l ∈ d, F i j k l = ∑ k ∈ c, ∑ l ∈ d, ∑ i ∈ a, ∑ j ∈ b, F i j k l := by
  rw [sum_comm_cycle]; exact sc fun _ => sum_comm_cycle
theorem B2_B2 {n u v x y} {F : ℕ → ℕ → ℕ → ℕ → ℝ} : B2 n u v (fun i j => B2 n x y (F i j)) = B2 n x y fun k l => B2 n u v fun i j => F i j k l := by
  simp only [B2,mul_sum]; rw [s4]; /-> ⊢ ∑ k ∈ range n, ∑ l ∈ range n, ∑ i ∈ range n, ∑ j ∈ range n, u i * v j * (x k * y l * F i j k l) = ∑ x_1 ∈ range n, ∑ x_2 ∈ range n, ∑ x_3 ∈ range n, ∑ i ∈ range n, x x_1 * y x_2 * (u x_3 * v i * F x_3 i x_1 x_2) -/ exact sc fun _ => sc fun _ => sc fun _ => sc fun _ => by ring
theorem B2_t {n} {u v : ℕ → ℝ} {F G : ℕ → ℕ → ℝ} (h : ∀ i < n, ∀ j < n, F i j = G i j) (s : ∀ i j, G i j = G j i) : ∑ k ∈ range n, (u k*(∑ l ∈ range k, F k l*v l+F k k*v k/2)+v k*(∑ l ∈ range k, F k l*u l+F k k*u k/2)) = B2 n u v G := by
  rw [B2,tri_sum]; refine sr fun k hk => ?_
  --> k : ℕ;  hk : k < n
  --> ⊢ … + … = ∑ j ∈ range k, (u k * v j * G k j + u j * v k * G j k) + u k * v k * G k k
  simp only [mul_add,mul_sum]; rw [add_add_add_comm,← sum_add_distrib,h k hk k hk]
  --> ⊢ ∑ x ∈ range k, (u k * (F k x * v x) + v k * (F k x * u x)) + (u k * (G k k * v k / 2) + v k * (G k k * u k / 2)) = …
  exact congrArg₂ _ (sr fun l hl => by rw [h k hk l (by omega),s l k]; ring) (by ring)
theorem sum_inv {n} {m : ℕ → ℕ} (h : ∀ i < n, m i < n ∧ m (m i) = i) (F : ℕ → ℝ) : ∑ i ∈ range n, F (m i) = ∑ i ∈ range n, F i := by
  apply sum_nbij' m m <;> simp_all
end W
end
end

-- Module OrbL
def OrbL.Facts : Prop :=
  (∀ «i» : ℕ, «i» < (Numerics.«l_N») → (((Numerics.«l_m» «i») < (Numerics.«l_N»)) ∧ (((Numerics.«l_m» (Numerics.«l_m» «i»)) = «i») ∧ (((Numerics.«l_la» (Numerics.«l_m» «i»)) = (Numerics.«l_la» «i»)) ∧ (((Numerics.«l_x» (Numerics.«l_m» «i») (0 : ℕ)) = (Numerics.«l_x» «i» (0 … (the rest restates the numerics in Lean)
section
noncomputable section
namespace W
open QM Finset Numerics Real
def l_G (i : ℕ) : G := ⟨l_a i,l_x i 0,l_x i 1,l_x i 2,exp_pos _⟩
def l_f : ℕ → Space → ℝ := combine l_N (fun i => (l_G i).f) l_U
@[fun_prop] theorem l_ft (p) : Trial (l_f p) := by unfold l_f combine; /-> ⊢ Trial fun y => ∑ p_1 ∈ range l_N, l_U p p_1 * (fun i => (l_G i).f) p_1 y -/ fun_prop
variable (H : OrbL.Facts)
include H
def SK (x : Space) := s0+∑ k ∈ range sN, sco k*exp (-sa k*‖x‖^2)
omit H in
@[fun_prop] theorem SK_s : Slow SK := by
  have e : SK = fun x => s0+∑ k ∈ range sN, sco k*G.f ⟨sa k,0,0,0,exp_pos _⟩ x := by
    ext x; simp only [SK,G.f,G.ns]; /-> x : Space  ⊢ s0 + ∑ k ∈ range sN, sco k * rexp (-sa k * ‖x‖ ^ 2) = s0 + ∑ x_1 ∈ range sN, sco x_1 * rexp (-sa x_1 * dd (x.ofLp 0 - 0) (x.ofLp 1 - 0) (x.ofLp 2 - 0)) -/ simp [dd,EuclideanSpace.real_norm_sq_eq,Fin.sum_univ_three,← sq]
  --> e : SK = fun x => s0 + ∑ k ∈ range sN, sco k * { a := sa k, x := 0, y := 0, z := 0, pos := ⋯ }.f x
  rw [e]; /-> ⊢ Slow fun x => s0 + ∑ k ∈ range sN, sco k * { a := sa k, x := 0, y := 0, z := 0, pos := ⋯ }.f x -/ fun_prop
omit H in
theorem G.int (g : G) : ∫ x, g.f x = cub (π/g.a) := by
  have := hermiteGauss_gaussian (l := 0) (P := g.c) (C := 0) g.pos le_rfl
  --> this : ∫ (x : Space), rexp (-0 * ‖x - 0‖ ^ 2) * hermiteGauss g.a 0 (g.c - x) = √(π / (g.a + 0)) ^ 3 * hermiteGauss (g.a * 0 / (g.a + 0)) 0 (g.c - 0)
  simpa [← G.fh,G.cube (div_pos pi_pos g.pos).le,hermiteGauss_zero,G.f,norm_sub_rev] using this
def l_ke (_ : OrbL.Facts) : Ker where
  k := SK
  w := by fun_prop
  F p q r := sf0 p q+∑ k ∈ range sN, sf p q k 0*exp (sf p q k 1*r)
  sy a b d := by simp only [sf,sf0,add_comm a,mul_comm a,mul_right_comm s0 (cub (π/a))]
  ev g h := by
    --> ⊢ ∫ (x : Space) (y : Space), g.f x * h.f y * SK (x - y) = sf0 g.a h.a + ∑ k ∈ range sN, sf g.a h.a k 0 * rexp (sf g.a h.a k 1 * g.d h)
    have := g.pos; have := h.pos
    --> this✝ : 0 < g.a;  this : 0 < h.a
    simp only [G.fh]; rw [hermiteGauss_interaction g.pos h.pos (by fun_prop),G.cube (by positivity)]
    --> ⊢ (-1) ^ (0 0 + 0 1 + 0 2) * cub (π / (g.a + h.a)) * ∫ (x : Space), SK (x - h.c) * hermiteGauss (g.a * h.a / (g.a + h.a)) (0 + 0) (g.c - x) = …
    let m : G := ⟨g.a*h.a/(g.a+h.a),g.x,g.y,g.z,by positivity⟩
    let w (k) : G := ⟨sa k,h.x,h.y,h.z,exp_pos _⟩
    rw [ic (g := fun x => (s0+∑ k ∈ range sN, sco k*(w k).f x)*m.f x) fun x => by rw [m.fh]; /-> x : Space  ⊢ … = (s0 + ∑ k ∈ range sN, sco k * (w k).f x) * hermiteGauss m.a 0 (m.c - x) -/ rfl]
    --> ⊢ … * ∫ (x : Space), (s0 + ∑ k ∈ range sN, sco k * (w k).f x) * m.f x = …
    simp only [add_mul,sum_mul,mul_assoc]; splitI
    --> ⊢ (-1) ^ (0 0 + 0 1 + 0 2) * (cub (π / (g.a + h.a)) * ((s0 * ∫ (a : Space), m.f a) + ∑ x ∈ range sN, sco x * ∫ (a : Space), (w x).f a * m.f a)) = …
    simp only [G.ov,G.int,Pi.zero_apply,add_zero,pow_zero,one_mul,mul_add,mul_sum]
    --> ⊢ cub (π / (g.a + h.a)) * (s0 * cub (π / m.a)) + ∑ i ∈ range sN, cub (π / (g.a + h.a)) * (sco i * gov (w i).a m.a ((w i).d m)) = …
    refine congrArg₂ _ ?_ (sc fun k => ?_)
    --> ⊢ cub (π / (g.a + h.a)) * (s0 * cub (π / m.a)) = sf0 g.a h.a
    · have c {a b : ℝ} (h : 0 ≤ a) : cub a*cub b = cub (a*b) := by simp only [cub,sqrt_mul h]; /-> ⊢ a * √a * (b * √b) = a * b * (√a * √b) -/ ring
      rw [sf0,mul_left_comm,mul_assoc,c (by positivity),c (by positivity)]; congr 2; simp only [m]; /-> ⊢ π / (g.a + h.a) * (π / (g.a * h.a / (g.a + h.a))) = π / g.a * (π / h.a) -/ field_simp
    --> k : ℕ
    --> ⊢ cub (π / (g.a + h.a)) * (sco k * gov (w k).a m.a ((w k).d m)) = sf g.a h.a k 0 * rexp (sf g.a h.a k 1 * g.d h)
    · rw [show (w k).d m = g.d h from h.dcm g]; simp [gov,sf,w,m]; /-> ⊢ cub (π / (g.a + h.a)) * (sco k * (cub (π / (sa k + g.a * h.a / (g.a + h.a))) * rexp (-(sa k * (g.a * h.a / (g.a + h.a)) / (sa k + g.a * h.a / (g.a + h.a)) * g.d h)))) = sco k * cub (π / (g.a + h.a)) * cub (π / (sa k + g.a * h.a / (g.a + h.a))) * rexp (-(sa k * (g.a * h.a / (g.a + h.a)) / (sa k + g.a * h.a / (g.a + h.a)) * g.d h)) -/ ring
theorem l_ker_eq {d e} (hd : d < l_D) (he : e < l_D) (r) : l_ker d e r = (l_ke H).F (l_p d) (l_p e) r := by
  have c {d} (hd : d < l_D) : l_p (crep (cl d)) = l_p d := by simp only [l_p,l_a,H.2.2.2.2.2.1 d hd]
  simp only [l_ker,st,st0,c hd,c he]; /-> ⊢ sf0 (l_p d) (l_p e) + ∑ x ∈ range sN, sf (l_p d) (l_p e) x 0 * rexp (sf (l_p d) (l_p e) x 1 * r) = (l_ke H).F (l_p d) (l_p e) r -/ rfl
theorem l_GR {i} (h : i < l_N) : l_G (l_m i) = (l_G i).R := by
  have := H.1 i h; /-> this : l_m i < l_N ∧ l_m (l_m i) = i ∧ l_la (l_m i) = l_la i ∧ l_x (l_m i) 0 = l_x i 0 ∧ l_x (l_m i) 1 = l_x i 1 ∧ l_x (l_m i) 2 = -l_x i 2 -/ ext <;> simp [l_G,G.R,l_a,this]
theorem l_inv (F : ℕ → ℝ) : ∑ i ∈ range l_N, F (l_m i) = ∑ i ∈ range l_N, F i := sum_inv (fun i h => ⟨(H.1 i h).1,(H.1 i h).2.1⟩) F
theorem l_on : Orbitals l_M l_f := orbitals_of_gramSchmidt (fun _ _ => G.trial _) l_S l_C l_W (fun _ _ _ _ => G.ov _ _) (fun j _ i _ => by rw [l_W]; rfl) (fun i p => by rw [l_U]) H.2.2.2.2.1
theorem l_BR {u v : ℕ → ℝ} {s t : ℝ} (hu : ∀ i < l_N, u (l_m i) = s*u i) (hv : ∀ i < l_N, v (l_m i) = t*v i) (F : G → G → ℝ) : B2 l_N u v (fun i j => F (l_G i).R (l_G j).R) = s*t*B2 l_N u v fun i j => F (l_G i) (l_G j) := by
  simp only [B2,mul_sum]; rw [← l_inv H]; refine sr fun i hi => ?_
  --> i : ℕ;  hi : i < l_N
  --> ⊢ ∑ x ∈ range l_N, u (l_m i) * v x * F (l_G (l_m i)).R (l_G x).R = ∑ i_1 ∈ range l_N, s * t * (u i * v i_1 * F (l_G i) (l_G i_1))
  rw [← l_inv H]; refine sr fun j hj => ?_
  --> j : ℕ;  hj : j < l_N
  --> ⊢ u (l_m i) * v (l_m j) * F (l_G (l_m i)).R (l_G (l_m j)).R = s * t * (u i * v j * F (l_G i) (l_G j))
  rw [hu i hi,hv j hj,l_GR H hi,l_GR H hj,G.RR,G.RR]; /-> ⊢ s * u i * (t * v j) * F (l_G i) (l_G j) = s * t * (u i * v j * F (l_G i) (l_G j)) -/ ring
theorem l_ss {p q} (hp : p < l_M) (hq : q < l_M) : sgn (l_par p)*sgn (l_par q) = if l_par p = l_par q then 1 else -1 := by
  have := (H.2.2.2.1 p hp).1; have := (H.2.2.2.1 q hq).1; unfold sgn; /-> this✝ : l_par p < 2;  this : l_par q < 2  ⊢ ((if l_par p = 0 then 1 else -1) * if l_par q = 0 then 1 else -1) = if l_par p = l_par q then 1 else -1 -/ grind
theorem l_W0 (i) : i < l_M → ∀ j < l_M, l_par i ≠ l_par j → l_W i j = 0 := by
  induction i using Nat.strong_induction_on with | _ i ih => ?_
  --> ih : ∀ m < i, m < l_M → ∀ j < l_M, l_par m ≠ l_par j → l_W m j = 0
  intro hi j hj n
  --> hi : i < l_M;  j : ℕ;  hj : j < l_M;  n : l_par i ≠ l_par j
  have := l_BR H (H.2.2.2.1 j hj).2 (H.2.2.2.1 i hi).2 fun g h => gov g.a h.a (g.d h)
  --> this : (B2 l_N (l_C j) (l_C i) fun i j => gov (l_G i).R.a (l_G j).R.a ((l_G i).R.d (l_G j).R)) = sgn (l_par j) * sgn (l_par i) * B2 l_N (l_C j) (l_C i) fun i j => gov (l_G i).a (l_G j).a ((l_G i).d (l_G j))
  simp only [l_ss H hj hi,if_neg n.symm,G.dR] at this
  --> this : (B2 l_N (l_C j) (l_C i) fun i j => gov (l_G i).R.a (l_G j).R.a ((l_G i).d (l_G j))) = -1 * …
  change B2 _ _ _ l_S = -1*B2 _ _ _ l_S at this
  --> this : B2 l_N (l_C j) (l_C i) l_S = -1 * B2 l_N (l_C j) (l_C i) l_S
  have e : ∑ p ∈ range l_N, l_C j p*l_SC i p = B2 l_N (l_C j) (l_C i) l_S := sc fun _ => by
    --> ⊢ l_C j x✝ * l_SC i x✝ = ∑ j_1 ∈ range l_N, l_C j x✝ * l_C i j_1 * l_S x✝ j_1
    rw [l_SC,mul_sum]; /-> ⊢ ∑ i_1 ∈ range l_N, l_C j x✝ * (l_S x✝ i_1 * l_C i i_1) = ∑ j_1 ∈ range l_N, l_C j x✝ * l_C i j_1 * l_S x✝ j_1 -/ exact sc fun _ => by ring
  rw [l_W,e,sum_eq_zero]; /-> ⊢ B2 l_N (l_C j) (l_C i) l_S - 0 = 0 -/ · linarith
  --> ⊢ ∀ x ∈ range i, l_W x j * l_W x i / l_W x x = 0
  intro k hk; rw [mem_range] at hk
  --> k : ℕ;  hk : k < i  ⊢ l_W k j * l_W k i / l_W k k = 0
  by_cases c : l_par k = l_par i
  --> c : l_par k = l_par i
  · simp [ih k hk (by omega) j hj (by omega)]
  --> c : ¬l_par k = l_par i
  · simp [ih k hk (by omega) i hi c]
theorem l_UR (p) : p < l_M → ∀ i < l_N, l_U p (l_m i) = sgn (l_par p)*l_U p i := by
  induction p using Nat.strong_induction_on with | _ p ih => ?_
  --> ih : ∀ m < p, m < l_M → ∀ i < l_N, l_U m (l_m i) = sgn (l_par m) * l_U m i
  intro hp i hi
  --> hp : p < l_M;  i : ℕ;  hi : i < l_N
  rw [l_U.eq_1 p i,l_U,(H.2.2.2.1 p hp).2 i hi,← mul_div_assoc,mul_sub,mul_sum]
  --> ⊢ (sgn (l_par p) * l_C p i - ∑ k ∈ range p, l_W k p / √(l_W k k) * l_U k (l_m i)) / √(l_W p p) = (sgn (l_par p) * l_C p i - ∑ i_1 ∈ range p, sgn (l_par p) * (l_W i_1 p / √(l_W i_1 i_1) * l_U i_1 i)) / √(l_W p p)
  congr 2; refine sr fun k hk => ?_
  --> k : ℕ;  hk : k < p
  --> ⊢ l_W k p / √(l_W k k) * l_U k (l_m i) = sgn (l_par p) * (l_W k p / √(l_W k k) * l_U k i)
  by_cases c : l_par k = l_par p
  --> c : l_par k = l_par p
  · rw [ih k hk (by omega) i hi,c]; /-> ⊢ l_W k p / √(l_W k k) * (sgn (l_par p) * l_U k i) = sgn (l_par p) * (l_W k p / √(l_W k k) * l_U k i) -/ ring
  --> c : ¬l_par k = l_par p
  · simp [l_W0 H k (by omega) p hp c]
theorem l_fR {p} (hp : p < l_M) (y) : l_f p (Rf y) = sgn (l_par p)*l_f p y := by
  simp only [l_f,combine,mul_sum]; rw [← l_inv H]; /-> ⊢ ∑ i ∈ range l_N, l_U p (l_m i) * (l_G (l_m i)).f (Rf y) = ∑ i ∈ range l_N, sgn (l_par p) * (l_U p i * (l_G i).f y) -/ exact sr fun i hi => by rw [l_UR H p hp i hi,l_GR H hi,G.fR,G.RR,mul_assoc]
def l_E (i j k l) := (l_ke H).E (l_G i) (l_G j) (l_G k) (l_G l)
def l_V (u : ℕ) (i) := if u = 0 then l_G i else (l_G i).R
def l_D2 (d u) := (l_ke H).E (l_V u (l_di d)) (l_V u (l_dj d))
theorem l_rep {i j} (hi : i < l_N) (hj : j < l_N) (g h) : (l_ke H).E (l_G i) (l_G j) g h = l_D2 H (l_rp i j) (l_fl i j) g h := by
  obtain ⟨a,-,b⟩ := H.2.2.1 i hi j hj
  --> a : l_rp i j < l_D
  --> b : l_mm (l_fl i j) (l_di (l_rp i j)) = i ∧ l_mm (l_fl i j) (l_dj (l_rp i j)) = j ∨ l_mm (l_fl i j) (l_di (l_rp i j)) = j ∧ l_mm (l_fl i j) (l_dj (l_rp i j)) = i
  have c := H.2.1 _ a
  --> c : l_di (l_rp i j) < l_N ∧ l_dj (l_rp i j) < l_N
  have e (u) {k} (hk : k < l_N) : l_V u k = l_G (l_mm u k) := by unfold l_V l_mm; split_ifs; rfl; /-> h✝ : ¬u = 0  ⊢ (l_G k).R = l_G (l_m k) -/ rw [l_GR H hk]
  rw [l_D2,e _ c.1,e _ c.2]; rcases b with b | b <;> rw [b.1,b.2]; /-> b : l_mm (l_fl i j) (l_di (l_rp i j)) = j ∧ l_mm (l_fl i j) (l_dj (l_rp i j)) = i  ⊢ (l_ke H).E (l_G i) (l_G j) g h = (l_ke H).E (l_G j) (l_G i) g h -/ exact Ker.E1 ..
theorem l_Q_eq {d u k l} (hd : d < l_D) (hu : u < 2) (hk : k < l_N) (hl : l < l_N) : l_Q d u k l = l_D2 H d u (l_G k) (l_G l) := by
  obtain ⟨he,hv,-⟩ := H.2.2.1 k hk l hl
  --> he : l_rp k l < l_D;  hv : l_fl k l < 2
  rw [l_D2,Ker.E3,l_rep H hk hl,l_D2,Ker.E3,l_Q]
  --> ⊢ (if u = l_fl k l ∨ l_pl (min d (l_rp k l)) = 1 then l_T (max d (l_rp k l)) (min d (l_rp k l)) else l_T (min d (l_rp k l)) (max d (l_rp k l) + 1)) = (l_ke H).E (l_V u (l_di d)) (l_V u (l_dj d)) (l_V (l_fl k l) (l_di (l_rp k l))) (l_V (l_fl k l) (l_dj (l_rp k l)))
  generalize l_rp k l = e at *; generalize l_fl k l = v at *
  --> e : ℕ;  he : e < l_D;  v : ℕ;  hv : v < 2
  --> ⊢ (if u = v ∨ l_pl (min d e) = 1 then l_T (max d e) (min d e) else l_T (min d e) (max d e + 1)) = (l_ke H).E (l_V u (l_di d)) (l_V u (l_dj d)) (l_V v (l_di e)) (l_V v (l_dj e))
  have J0 {d e} (hd : d < l_D) (he : e < l_D) : l_J d e 0 = (l_ke H).E (l_G (l_di d)) (l_G (l_dj d)) (l_G (l_di e)) (l_G (l_dj e)) := by rw [l_J,l_ker_eq H hd he]; /-> ⊢ l_K d * l_K e * (l_ke H).F (l_p d) (l_p e) (dd (l_P d 0 - l_P e 0) (l_P d 1 - l_P e 1) (l_P d 2 - if 0 = 0 then l_P e 2 else -l_P e 2)) = … -/ rfl
  have J1 {d e} (hd : d < l_D) (he : e < l_D) : l_J d e 1 = (l_ke H).E (l_G (l_di d)) (l_G (l_dj d)) (l_G (l_di e)).R (l_G (l_dj e)).R := by rw [l_J,l_ker_eq H hd he,Ker.E,G.mR,G.KR]; /-> ⊢ l_K d * l_K e * (l_ke H).F (l_p d) (l_p e) (dd (l_P d 0 - l_P e 0) (l_P d 1 - l_P e 1) (l_P d 2 - if 1 = 0 then l_P e 2 else -l_P e 2)) = (l_G (l_di d)).K (l_G (l_dj d)) * (l_G (l_di e)).K (l_G (l_dj e)) * (l_ke H).F ((l_G (l_di d)).mul (l_G (l_dj d))).a ((l_G (l_di e)).mul (l_G (l_dj e))).R.a (((l_G (l_di d)).mul (l_G (l_dj d))).d ((l_G (l_di e)).mul (l_G (l_dj e))).R) -/ rfl
  wlog c : d ≤ e generalizing d e u v
  --> this : ∀ {d u : ℕ}, d < l_D → u < 2 → ∀ e < l_D, ∀ v < 2, d ≤ e → (if u = v ∨ l_pl (min d e) = 1 then l_T (max d e) (min d e) else l_T (min d e) (max d e + 1)) = (l_ke H).E (l_V u (l_di d)) (l_V u (l_dj d)) (l_V v (l_di e)) (l_V v (l_dj e))
  --> c : ¬d ≤ e
  · rw [Ker.E3,← this he hv d hd u hu (by omega)]; /-> ⊢ … = if v = u ∨ l_pl (min e d) = 1 then l_T (max e d) (min e d) else l_T (min e d) (max e d + 1) -/ simp only [max_comm,min_comm,eq_comm (a := u)]
  --> c : d ≤ e
  simp only [max_eq_right c,min_eq_left c,l_T,c,if_true,show ¬e+1 ≤ d by omega,if_false,Nat.add_sub_cancel,J0 he hd,J1 hd he]
  --> ⊢ (if u = v ∨ l_pl d = 1 then (l_ke H).E (l_G (l_di e)) (l_G (l_dj e)) (l_G (l_di d)) (l_G (l_dj d)) else if l_pl d = 1 then 0 else (l_ke H).E (l_G (l_di d)) (l_G (l_dj d)) (l_G (l_di e)).R (l_G (l_dj e)).R) = …
  rw [Ker.E3]
  --> ⊢ (if u = v ∨ l_pl d = 1 then (l_ke H).E (l_G (l_di d)) (l_G (l_dj d)) (l_G (l_di e)) (l_G (l_dj e)) else …) = …
  by_cases p : l_pl d = 1
  --> p : l_pl d = 1
  · have q : l_m (l_di d) = l_di d ∧ l_m (l_dj d) = l_dj d := by by_contra n; simp only [l_pl,if_neg n] at p; /-> n : ¬(l_m (l_di d) = l_di d ∧ l_m (l_dj d) = l_dj d);  p : 0 = 1  ⊢ False -/ omega
    have r1 := l_GR H (H.2.1 d hd).1; have r2 := l_GR H (H.2.1 d hd).2
    --> r1 : l_G (l_m (l_di d)) = (l_G (l_di d)).R;  r2 : l_G (l_m (l_dj d)) = (l_G (l_dj d)).R
    rw [q.1] at r1; rw [q.2] at r2
    --> r1 : l_G (l_di d) = (l_G (l_di d)).R;  r2 : l_G (l_dj d) = (l_G (l_dj d)).R
    simp only [p,or_true,if_true,l_V,← r1,← r2,ite_self]; split_ifs; rfl; /-> h✝ : ¬v = 0  ⊢ (l_ke H).E (l_G (l_di d)) (l_G (l_dj d)) (l_G (l_di e)) (l_G (l_dj e)) = (l_ke H).E (l_G (l_di d)) (l_G (l_dj d)) (l_G (l_di e)).R (l_G (l_dj e)).R -/ rw [← Ker.ER',← r1,← r2]
  --> p : ¬l_pl d = 1
  · interval_cases u <;> interval_cases v <;> simp [p,l_V,Ker.ER',G.RR]
theorem l_QE {i j k l} (hi : i < l_N) (hj : j < l_N) (hk : k < l_N) (hl : l < l_N) : l_Q (l_rp i j) (l_fl i j) k l = l_E H i j k l := by
  obtain ⟨a,b,-⟩ := H.2.2.1 i hi j hj; /-> a : l_rp i j < l_D;  b : l_fl i j < 2 -/ rw [l_Q_eq H a b hk hl,l_E,l_rep H hi hj]
theorem l_Y_eq {i j r s} (hi : i < l_N) (hj : j < l_N) (hr : r < l_M) (hs : s ≤ r) : l_Y i j r s = B2 l_N (l_U r) (l_U s) (l_E H i j) := by
  obtain ⟨a,b,-⟩ := H.2.2.1 i hi j hj
  --> a : l_rp i j < l_D;  b : l_fl i j < 2
  have : l_X2 (l_rp i j) r s = B2 l_N (l_U r) (l_U s) fun k l => l_D2 H (l_rp i j) 0 (l_G k) (l_G l) := by
    rw [l_X2,if_pos hs]; /-> ⊢ ∑ k ∈ range l_N, (l_U r k * l_X1 (l_rp i j) k s + l_U s k * l_X1 (l_rp i j) k r) = … -/ exact B2_t (fun k hk l hl => l_Q_eq H a (by omega) hk hl) fun _ _ => Ker.E2 ..
  unfold l_E; simp only [l_rep H hi hj,l_Y,this,l_D2,l_V]
  by_cases c : l_fl i j = 0 <;> simp [c,Ker.ER']
  --> c : ¬l_fl i j = 0
  --> ⊢ (if l_par r = l_par s then B2 l_N (l_U r) (l_U s) fun k l => (l_ke H).E (l_G (l_di (l_rp i j))) (l_G (l_dj (l_rp i j))) (l_G k) (l_G l) else -B2 l_N (l_U r) (l_U s) fun k l => (l_ke H).E (l_G (l_di (l_rp i j))) (l_G (l_dj (l_rp i j))) (l_G k) (l_G l)) = B2 l_N (l_U r) (l_U s) fun k l => (l_ke H).E (l_G (l_di (l_rp i j))) (l_G (l_dj (l_rp i j))) (l_G k).R (l_G l).R
  rw [l_BR H (l_UR H r hr) (l_UR H s (by omega)),l_ss H hr (by omega)]; /-> ⊢ … = (if l_par r = l_par s then 1 else -1) * B2 l_N (l_U r) (l_U s) fun i_1 j_1 => (l_ke H).E (l_G (l_di (l_rp i j))) (l_G (l_dj (l_rp i j))) (l_G i_1) (l_G j_1) -/ simp
def l_gg (p q r s) := B2 l_N (l_U p) (l_U q) fun i j => B2 l_N (l_U r) (l_U s) (l_E H i j)
theorem l_g1 (p q r s) : l_gg H p q r s = l_gg H q p r s := B2_s.trans (B2_c fun _ _ _ _ => B2_c fun _ _ _ _ => Ker.E1 ..)
theorem l_g3 (p q r s) : l_gg H p q r s = l_gg H r s p q := B2_B2.trans (B2_c fun _ _ _ _ => B2_c fun _ _ _ _ => Ker.E3 ..)
theorem l_g_eq {p q r s} (hp : p < l_M) (hq : q < l_M) (hr : r < l_M) (hs : s < l_M) : l_g p q r s = l_gg H p q r s := by
  have X {p q r s} (hr : r < l_M) (h : s ≤ r ∧ q ≤ p ∧ p ≤ r) : l_X4 r s p q = l_gg H p q r s := by
    simp only [l_X4,l_X3,h,h.2.1.trans h.2.2,and_self,if_true]
    --> ⊢ ∑ x ∈ range l_N, (l_U p x * (∑ j ∈ range x, l_Y x j r s * l_U q j + l_Y x x r s * l_U q x / 2) + l_U q x * (∑ j ∈ range x, l_Y x j r s * l_U p j + l_Y x x r s * l_U p x / 2)) = l_gg H p q r s
    exact B2_t (F := fun i j => l_Y i j r s) (fun i hi j hj => l_Y_eq H hi hj hr h.1) fun _ _ => B2_c fun _ _ _ _ => Ker.E1 ..
  have m (p q r s) : l_gg H (max p q) (min p q) r s = l_gg H p q r s := mm_symm (F := fun p q => l_gg H p q r s) (l_g1 ..)
  unfold l_g; split_ifs <;> rw [X (by omega) (by omega),m,l_g3,m]; /-> h✝ : max p q ≤ max r s  ⊢ l_gg H r s p q = l_gg H p q r s -/ exact l_g3 ..
end W
end
end

-- Module Sos
def Sos.Facts : Prop :=
  ((Numerics.«zr» (5 : ℕ) (Numerics.«zb» (5 : ℕ) (0 : ℕ))) = (0 : ℕ)) ∧
  True
section
noncomputable section
namespace W
open QM Finset Numerics
section
variable {ι κ : Type} {s : Finset ι} {K L : ι → ι → ℝ}
def PS (s : Finset ι) (K : ι → ι → ℝ) := ∀ c : ι → ℝ, 0 ≤ ∑ a ∈ s, ∑ b ∈ s, c a*K a b*c b
theorem PS.g (s : Finset ι) (u : ι → Fock) : PS s fun a b => inner ℝ (u a) (u b) := fun c => by
  have := real_inner_self_nonneg (x := ∑ a ∈ s, c a • u a)
  rw [sum_inner] at this; simp only [inner_sum,real_inner_smul_left,real_inner_smul_right] at this
  exact this.trans (le_of_eq (sc fun _ => sc fun _ => by ring))
theorem PS.add (h : PS s K) (k : PS s L) : PS s fun a b => K a b+L a b := fun c => by
  simpa only [mul_add,add_mul,sum_add_distrib] using add_nonneg (h c) (k c)
theorem PS.two {K : ℕ → ι → ι → ℝ} (h : ∀ i, PS s (K i)) : PS s fun a b => K 0 a b+K 1 a b := (h 0).add (h 1)
theorem PS.cg (h : PS s K) (e : ∀ a b, K a b = L a b) : PS s L := by simpa only [PS,e] using h
theorem PS.Z (h : PS s K) (f) (e : ι → ℕ) : 0 ≤ ∑ a ∈ s, ∑ b ∈ s, zZ f (e a) (e b)*K a b := by
  have := sum_nonneg (s := s.image fun a => zb f (e a)) fun β _ => sum_nonneg (s := range (zr f β)) fun k _ => h fun a => if zb f (e a) = β then zL f (e a) k else 0
  --> this : 0 ≤ ∑ i ∈ image (fun a => zb f (e a)) s, ∑ i_1 ∈ range (zr f i), ∑ a ∈ s, ∑ b ∈ s, (if zb f (e a) = i then zL f (e a) i_1 else 0) * K a b * if zb f (e b) = i then zL f (e b) i_1 else 0
  refine this.trans (le_of_eq ?_)
  --> ⊢ (∑ i ∈ image (fun a => zb f (e a)) s, ∑ i_1 ∈ range (zr f i), ∑ a ∈ s, ∑ b ∈ s, (if zb f (e a) = i then zL f (e a) i_1 else 0) * K a b * if zb f (e b) = i then zL f (e b) i_1 else 0) = …
  rw [sc fun _ => sum_comm,sum_comm]; refine sum_congr rfl fun a ha => ?_
  --> a : ι;  ha : a ∈ s
  --> ⊢ (∑ x ∈ image (fun a => zb f (e a)) s, ∑ x_1 ∈ range (zr f x), ∑ b ∈ s, (if zb f (e a) = x then zL f (e a) x_1 else 0) * K a b * if zb f (e b) = x then zL f (e b) x_1 else 0) = ∑ b ∈ s, zZ f (e a) (e b) * K a b
  rw [sum_eq_single_of_mem (zb f (e a)) (mem_image_of_mem (fun a => zb f (e a)) ha) fun b _ n => by simp [n.symm],sum_comm]; refine sc fun b => ?_
  --> b : ι
  --> ⊢ (∑ x ∈ range (zr f (zb f (e a))), (if zb f (e a) = zb f (e a) then zL f (e a) x else 0) * K a b * if zb f (e b) = zb f (e a) then zL f (e b) x else 0) = zZ f (e a) (e b) * K a b
  by_cases q : zb f (e b) = zb f (e a)
  --> q : zb f (e b) = zb f (e a)
  · simp [zZ,q,sum_mul,mul_right_comm _ (K a b)]
  --> q : ¬zb f (e b) = zb f (e a)
  · simp [zZ,q,Ne.symm q]
theorem zZ_s (f a b) : zZ f a b = zZ f b a := by
  by_cases q : zb f a = zb f b; simp [zZ,q,mul_comm]; /-> q : ¬zb f a = zb f b -/ simp [zZ,q,Ne.symm q]
theorem PS.Z2 {t : Finset κ} {K : ι ⊕ κ → ι ⊕ κ → ℝ} (h : PS (s.disjSum t) K) (f) (e : ι → ℕ) (g : κ → ℕ) (sy : ∀ a b, K (.inr b) (.inl a) = K (.inl a) (.inr b)) : 0 ≤ ∑ a ∈ s, ∑ b ∈ s, zZ f (e a) (e b)*K (.inl a) (.inl b)+2*∑ a ∈ s, ∑ b ∈ t, zZ f (e a) (g b)*K (.inl a) (.inr b)+∑ a ∈ t, ∑ b ∈ t, zZ f (g a) (g b)*K (.inr a) (.inr b) := by
  have := h.Z f (Sum.elim e g)
  --> this : 0 ≤ ∑ a ∈ s.disjSum t, ∑ b ∈ s.disjSum t, zZ f (Sum.elim e g a) (Sum.elim e g b) * K a b
  simp only [sum_disjSum,sum_add_distrib,Sum.elim_inl,Sum.elim_inr,sy,zZ_s f (g _) (e _)] at this
  --> this : 0 ≤ ∑ x ∈ s, ∑ x_1 ∈ s, zZ f (e x) (e x_1) * K (Sum.inl x) (Sum.inl x_1) + ∑ x ∈ t, ∑ x_1 ∈ s, zZ f (e x_1) (g x) * K (Sum.inl x_1) (Sum.inr x) + (∑ x ∈ s, ∑ x_1 ∈ t, zZ f (e x) (g x_1) * K (Sum.inl x) (Sum.inr x_1) + ∑ x ∈ t, ∑ x_1 ∈ t, zZ f (g x) (g x_1) * K (Sum.inr x) (Sum.inr x_1))
  rw [sum_comm (s := t) (t := s)] at this; /-> this : 0 ≤ … + ∑ y ∈ s, ∑ x ∈ t, zZ f (e y) (g x) * K (Sum.inl y) (Sum.inr x) + … -/ linarith
end
def md (s p : ℕ) := 2*p+s
section
variable (m : SpinOrbitals (·%2) (spinCount 7 4))
def gm (p q : ℕ) := ∑ s ∈ range 2, m.γ (md s p) (md s q)
def Gm (p q r u : ℕ) := ∑ s ∈ range 2, ∑ t ∈ range 2, m.Γ (md s p) (md t q) (md s r) (md t u)
theorem d00 (s p q) : SpinOrbitals.δ (md s p) (md s q) = kd p q := by simp [SpinOrbitals.δ,md,kd_eq]
theorem d01 (p q) : SpinOrbitals.δ (md 0 p) (md 1 q) = 0 := if_neg (by unfold md; omega)
theorem d10 (p q) : SpinOrbitals.δ (md 1 p) (md 0 q) = 0 := if_neg (by unfold md; omega)
macro "spn" : tactic => `(tactic| simp only [gm,Gm,sum_range_succ,sum_range_zero,d00,d01,d10])
theorem GLs (p q r s) : m.Γ p q r s = -m.Γ q p r s := by rw [m.Γ_swap_left]
theorem GR (p q r s) : m.Γ p q r s = -m.Γ p q s r := by rw [m.Γ_swap_right]
theorem Gm_c (p q r s) : Gm m p q r s = Gm m r s p q := sc fun _ => sc fun _ => m.Γ_comm ..
theorem gm_c (p q) : gm m p q = gm m q p := sc fun _ => m.γ_comm ..
theorem Gm_r (p q r u) : Gm m p q r u = -∑ s ∈ range 2, ∑ t ∈ range 2, m.Γ (md s p) (md t q) (md t u) (md s r) := by
  simp only [← sum_neg_distrib]; /-> ⊢ Gm m p q r u = ∑ x ∈ range 2, ∑ x_1 ∈ range 2, -m.Γ (md x p) (md x_1 q) (md x_1 u) (md x r) -/ exact sc fun _ => sc fun _ => GR ..
theorem Gm_s (p q r s) : Gm m p q r s = Gm m q p s r := by
  rw [Gm,sum_comm]; /-> ⊢ ∑ y ∈ range 2, ∑ x ∈ range 2, m.Γ (md x p) (md y q) (md x r) (md y s) = Gm m q p s r -/ exact sc fun _ => sc fun _ => by rw [GLs,GR,neg_neg]
theorem adj2 (p u w) : inner ℝ w (m.c p u) = inner ℝ (m.a p w) u := by rw [real_inner_comm,m.adjoint,real_inner_comm]
def ph (s t : ℕ) (a : ℕ × ℕ) := m.c (md t a.2) (m.a (md s a.1) m.Ψ)
local notation "RM" => range l_M
theorem cG0 : 0 ≤ zZ 0 0 0+2*∑ p ∈ RM, ∑ q ∈ RM, zZ 0 0 (1+p*l_M+q)*gm m p q+∑ p ∈ RM, ∑ q ∈ RM, ∑ r ∈ RM, ∑ s ∈ RM, z4 0 p q r s*(kd q s*gm m p r+Gm m p s q r) := by
  have := (PS.g ((range 1).disjSum (RM ×ˢ RM)) (Sum.elim (fun _ => m.Ψ) fun a => ph m 0 0 a+ph m 1 1 a)).Z2 0 (fun _ => 0) (fun a => 1+a.1*l_M+a.2) fun _ _ => real_inner_comm ..
  have e (a) : inner ℝ m.Ψ (ph m 0 0 a+ph m 1 1 a) = gm m a.1 a.2 := by rw [gm_c]; spn; /-> ⊢ inner ℝ m.Ψ (ph m 0 0 a + ph m 1 1 a) = 0 + m.γ (md 0 a.2) (md 0 a.1) + m.γ (md 1 a.2) (md 1 a.1) -/ simp only [ph,inner_add_right,adj2,SpinOrbitals.γ,zero_add]
  have f (a b) : inner ℝ (ph m 0 0 a+ph m 1 1 a) (ph m 0 0 b+ph m 1 1 b) = kd a.2 b.2*gm m a.1 b.1+Gm m a.1 b.2 a.2 b.1 := by
    simp only [ph,inner_add_left,inner_add_right,m.G,Gm_r]; spn; ring
  simpa only [Sum.elim_inl,Sum.elim_inr,e,f,m.normal,sum_range_one,mul_one,sum_product,z4] using this
theorem cG1 : 0 ≤ ∑ p ∈ RM, ∑ q ∈ RM, ∑ r ∈ RM, ∑ s ∈ RM, z4 1 p q r s*(3*(kd q s*gm m p r)-2*Gm m p s r q-Gm m p s q r) := by
  have h := (PS.g (RM ×ˢ RM) (ph m 0 1)).add (PS.g _ (ph m 1 0))
  --> h : PS (RM ×ˢ RM) fun a b => inner ℝ (ph m 0 1 a) (ph m 0 1 b) + inner ℝ (ph m 1 0 a) (ph m 1 0 b)
  have := (((h.add h).add (PS.g _ fun a => ph m 0 0 a-ph m 1 1 a)).cg (L := fun a b => 3*(kd a.2 b.2*gm m a.1 b.1)-2*Gm m a.1 b.2 b.1 a.2-Gm m a.1 b.2 a.2 b.1) fun a b => by
    --> a b : ℕ × ℕ
    --> ⊢ inner ℝ (ph m 0 1 a) (ph m 0 1 b) + inner ℝ (ph m 1 0 a) (ph m 1 0 b) + (inner ℝ (ph m 0 1 a) (ph m 0 1 b) + inner ℝ (ph m 1 0 a) (ph m 1 0 b)) + inner ℝ (ph m 0 0 a - ph m 1 1 a) (ph m 0 0 b - ph m 1 1 b) = 3 * (kd a.2 b.2 * gm m a.1 b.1) - 2 * Gm m a.1 b.2 b.1 a.2 - Gm m a.1 b.2 a.2 b.1
    simp only [ph,inner_sub_left,inner_sub_right,m.G,Gm_r m a.1 b.2 a.2]; spn; ring).Z 1 fun a => 1+a.1*l_M+a.2
  --> this : 0 ≤ ∑ a ∈ RM ×ˢ RM, ∑ b ∈ RM ×ˢ RM, zZ 1 (1 + a.1 * l_M + a.2) (1 + b.1 * l_M + b.2) * (3 * (kd a.2 b.2 * gm m a.1 b.1) - 2 * Gm m a.1 b.2 b.1 a.2 - Gm m a.1 b.2 a.2 b.1)
  simpa only [sum_product,z4] using this
theorem cQ : 0 ≤ ∑ p ∈ RM, ∑ q ∈ RM, ∑ r ∈ RM, ∑ s ∈ RM, z4 2 p q r s*(4*(kd p r*kd q s)-2*(kd p s*kd q r)-2*(kd p r*gm m q s)-2*(kd q s*gm m p r)+kd p s*gm m q r+kd q r*gm m p s+Gm m p q r s) := by
  have := (PS.two fun s => PS.two fun t => PS.g (RM ×ˢ RM) fun a => m.c (md s a.1) (m.c (md t a.2) m.Ψ)).Z 2 fun a => 1+a.1*l_M+a.2
  simp only [sum_product] at this
  refine this.trans (le_of_eq (sc fun p => sc fun q => sc fun r => sc fun s => congrArg (z4 2 p q r s*·) ?_))
  --> p q r s : ℕ
  --> ⊢ inner ℝ ((m.c (md 0 p)) ((m.c (md 0 q)) m.Ψ)) ((m.c (md 0 r)) ((m.c (md 0 s)) m.Ψ)) + inner ℝ ((m.c (md 0 p)) ((m.c (md 1 q)) m.Ψ)) ((m.c (md 0 r)) ((m.c (md 1 s)) m.Ψ)) + (inner ℝ ((m.c (md 1 p)) ((m.c (md 0 q)) m.Ψ)) ((m.c (md 1 r)) ((m.c (md 0 s)) m.Ψ)) + inner ℝ ((m.c (md 1 p)) ((m.c (md 1 q)) m.Ψ)) ((m.c (md 1 r)) ((m.c (md 1 s)) m.Ψ))) = … + Gm m p q r s
  simp only [m.Q,gm_c m q,gm_c m p,Gm_c m p]; spn; ring
theorem cT : 0 ≤ ∑ p ∈ RM, ∑ q ∈ RM, zZ 5 (1+p) (1+q)*gm m p q+2*∑ x ∈ RM, ∑ p ∈ RM, ∑ q ∈ RM, ∑ r ∈ RM, zZ 5 (1+x) (te p q r)*Gm m x r p q+∑ p ∈ RM, ∑ q ∈ RM, ∑ r ∈ RM, ∑ s ∈ RM, ∑ t ∈ RM, ∑ u ∈ RM, z6 p q r s t u*(kd r u*Gm m p q s t+2*(kd p s*(kd q t*gm m r u))-kd p t*(kd q s*gm m r u)+2*(kd p s*Gm m r t q u)-kd q t*Gm m r s u p-kd p t*Gm m r s q u-kd q s*Gm m r t p u) := by
  let U (s t : ℕ) (a : ℕ × ℕ × ℕ) := m.c (md t a.2.2) (m.a (md t a.2.1) (m.a (md s a.1) m.Ψ))
  let V (s t : ℕ) (a : ℕ × ℕ × ℕ) := m.c (md s a.1) (m.c (md t a.2.1) (m.a (md t a.2.2) m.Ψ))
  have := (PS.two fun s => (PS.g ((RM).disjSum (RM ×ˢ RM ×ˢ RM)) (Sum.elim (fun x => m.a (md s x) m.Ψ) fun a => U s 0 a+U s 1 a)).add (PS.g _ (Sum.elim (fun _ => 0) fun a => V s 0 a+V s 1 a))).Z2 5 (1+·) (fun a => te a.1 a.2.1 a.2.2) fun _ _ => by simp only [real_inner_comm]
  simp only [sum_product,Sum.elim_inl,Sum.elim_inr,inner_zero_left,add_zero] at this
  refine this.trans (le_of_eq (congrArg₂ _ (congrArg₂ _ (sc fun _ => sc fun _ => congrArg _ ?_) (congrArg _ (sc fun _ => sc fun _ => sc fun _ => sc fun _ => congrArg _ ?_))) (sc fun p => sc fun q => sc fun r => sc fun s => sc fun t => sc fun u => congrArg (z6 p q r s t u*·) ?_)))
  --> x✝¹ x✝ : ℕ
  --> ⊢ inner ℝ ((m.a (md 0 x✝¹)) m.Ψ) ((m.a (md 0 x✝)) m.Ψ) + inner ℝ ((m.a (md 1 x✝¹)) m.Ψ) ((m.a (md 1 x✝)) m.Ψ) = gm m x✝¹ x✝
  · spn; /-> ⊢ … = 0 + m.γ (md 0 x✝¹) (md 0 x✝) + m.γ (md 1 x✝¹) (md 1 x✝) -/ simp only [SpinOrbitals.γ,zero_add]
  --> x✝³ x✝² x✝¹ x✝ : ℕ
  --> ⊢ inner ℝ ((m.a (md 0 x✝³)) m.Ψ) (U 0 0 (x✝², x✝¹, x✝) + U 0 1 (x✝², x✝¹, x✝)) + inner ℝ ((m.a (md 1 x✝³)) m.Ψ) (U 1 0 (x✝², x✝¹, x✝) + U 1 1 (x✝², x✝¹, x✝)) = Gm m x✝³ x✝ x✝² x✝¹
  · spn; /-> ⊢ … = 0 + (0 + m.Γ (md 0 x✝³) (md 0 x✝) (md 0 x✝²) (md 0 x✝¹) + m.Γ (md 0 x✝³) (md 1 x✝) (md 0 x✝²) (md 1 x✝¹)) + (0 + m.Γ (md 1 x✝³) (md 0 x✝) (md 1 x✝²) (md 0 x✝¹) + m.Γ (md 1 x✝³) (md 1 x✝) (md 1 x✝²) (md 1 x✝¹)) -/ simp only [U,inner_add_right,adj2,SpinOrbitals.Γ,zero_add]
  --> p q r s t u : ℕ
  --> ⊢ inner ℝ (U 0 0 (p, q, r) + U 0 1 (p, q, r)) (U 0 0 (s, t, u) + U 0 1 (s, t, u)) + inner ℝ (V 0 0 (p, q, r) + V 0 1 (p, q, r)) (V 0 0 (s, t, u) + V 0 1 (s, t, u)) + (inner ℝ (U 1 0 (p, q, r) + U 1 1 (p, q, r)) (U 1 0 (s, t, u) + U 1 1 (s, t, u)) + inner ℝ (V 1 0 (p, q, r) + V 1 1 (p, q, r)) (V 1 0 (s, t, u) + V 1 1 (s, t, u))) = … - kd q s * Gm m r t p u
  · have T (p q r s t u) := eq_sub_of_add_eq (m.T2 p q r s t u)
    simp only [U,V,inner_add_right,inner_add_left,T,Gm_r m r _ q,Gm_r m r _ p]; spn; ring
theorem outs (v : ℕ → ℕ → Fock) (n : ℝ) (h : ∀ s p, m.total 0 (v s p)+m.total 1 (v s p) = n • v s p) (f) : 0 ≤ ∑ p ∈ RM, ∑ q ∈ RM, zZ f p q*(n*∑ s ∈ range 2, inner ℝ (v s p) (v s q)-∑ r ∈ RM, ∑ s ∈ range 2, ∑ t ∈ range 2, inner ℝ (m.a (md t r) (v s p)) (m.a (md t r) (v s q))) := by
  have o (s t) (ht : t < 2) := m.psd_outside t (I := (RM).image (md t)) (by simp [md]; omega) l_M (v s)
  --> o : ∀ (s t : ℕ), t < 2 → psd l_M fun i j => inner ℝ (v s i) ((m.total t) (v s j)) - ∑ r ∈ image (md t) RM, inner ℝ ((m.a r) (v s i)) ((m.a r) (v s j))
  refine (PS.cg (PS.two fun s => PS.add (s := RM) (o s 0 (by omega)) (o s 1 (by omega))) fun p q => ?_).Z f id
  --> p q : ℕ  ⊢ (long)
  have i (t) : Set.InjOn (md t) (RM) := fun _ _ _ _ => by simp [md]
  simp only [sum_image (i _),sum_range_succ,sum_range_zero,zero_add,sum_add_distrib,mul_add,← real_inner_smul_right,← h,inner_add_right]; ring
theorem dsum (p) : SpinOrbitals.δ (p%2) 0 = 1-SpinOrbitals.δ (p%2) 1 := by
  rcases Nat.mod_two_eq_zero_or_one p with h | h <;> simp [h,SpinOrbitals.δ]
theorem cC : 0 ≤ ∑ p ∈ RM, ∑ q ∈ RM, zZ 3 p q*(6*gm m p q-∑ r ∈ RM, Gm m p r q r) :=
  outs m (fun s p => m.a (md s p) m.Ψ) 6 (fun s p => by simp only [m.total_a,m.total_Ψ,map_smul,dsum]; simp [spinCount]; module) 3
theorem cH : 0 ≤ ∑ p ∈ RM, ∑ q ∈ RM, zZ 4 p q*(14*kd p q-6*gm m p q-2*∑ r ∈ RM, kd p q*gm m r r+∑ r ∈ RM, Gm m p r q r) := by
  refine (outs m (fun s p => m.c (md s p) m.Ψ) 8 (fun s p => by simp only [m.total_c,m.total_Ψ,map_smul,dsum]; simp [spinCount]; module) 4).trans (le_of_eq (sr fun p hp => sr fun q hq => congrArg _ ?_))
  --> p : ℕ;  hp : p < l_M;  q : ℕ;  hq : q < l_M
  --> ⊢ 8 * ∑ s ∈ range 2, inner ℝ ((m.c (md s p)) m.Ψ) ((m.c (md s q)) m.Ψ) - ∑ r ∈ RM, ∑ s ∈ range 2, ∑ t ∈ range 2, inner ℝ ((m.a (md t r)) ((m.c (md s p)) m.Ψ)) ((m.a (md t r)) ((m.c (md s q)) m.Ψ)) = … + ∑ r ∈ RM, Gm m p r q r
  have e (r p q) : inner ℝ (m.a r (m.c p m.Ψ)) (m.a r (m.c q m.Ψ)) = SpinOrbitals.δ r p*(SpinOrbitals.δ r q-m.γ q r)-SpinOrbitals.δ r q*m.γ r p+SpinOrbitals.δ p q*m.γ r r-m.Γ r q r p := by
    simp only [m.ac,inner_sub_left,inner_sub_right,real_inner_smul_left,real_inner_smul_right,m.G,m.normal]
    --> ⊢ SpinOrbitals.δ r q * (SpinOrbitals.δ r p * 1) - SpinOrbitals.δ r q * inner ℝ ((m.c p) ((m.a r) m.Ψ)) m.Ψ - (SpinOrbitals.δ r p * inner ℝ m.Ψ ((m.c q) ((m.a r) m.Ψ)) - (SpinOrbitals.δ p q * m.γ r r - m.Γ r q r p)) = …
    simp only [m.adjoint,adj2,SpinOrbitals.γ]; /-> ⊢ … - SpinOrbitals.δ r q * inner ℝ ((m.a r) m.Ψ) ((m.a p) m.Ψ) - (SpinOrbitals.δ r p * inner ℝ ((m.a q) m.Ψ) ((m.a r) m.Ψ) - (SpinOrbitals.δ p q * inner ℝ ((m.a r) m.Ψ) ((m.a r) m.Ψ) - m.Γ r q r p)) = SpinOrbitals.δ r p * (SpinOrbitals.δ r q - inner ℝ ((m.a q) m.Ψ) ((m.a r) m.Ψ)) - SpinOrbitals.δ r q * inner ℝ ((m.a r) m.Ψ) ((m.a p) m.Ψ) + SpinOrbitals.δ p q * inner ℝ ((m.a r) m.Ψ) ((m.a r) m.Ψ) - m.Γ r q r p -/ ring
  rw [sc (s := RM) (g := fun r => kd r p*(2*kd r q-gm m q r)-kd r q*gm m r p+2*(kd p q*gm m r r)-Gm m p r q r) fun r => by rw [Gm_c,Gm_s]; simp only [e]; spn; /-> r : ℕ  ⊢ (long) -/ ring]
  --> ⊢ … - ∑ i ∈ RM, (kd i p * (2 * kd i q - gm m q i) - kd i q * gm m i p + 2 * (kd p q * gm m i i) - Gm m p i q i) = …
  simp only [sum_add_distrib,sum_sub_distrib,← mul_sum]
  --> ⊢ … - (∑ x ∈ RM, kd x p * (2 * kd x q - gm m q x) - ∑ x ∈ RM, kd x q * gm m x p + 2 * (kd p q * ∑ i ∈ RM, gm m i i) - ∑ x ∈ RM, Gm m p x q x) = 14 * kd p q - 6 * gm m p q - 2 * (kd p q * ∑ i ∈ RM, gm m i i) + ∑ x ∈ RM, Gm m p x q x
  rw [sum_eq_single_of_mem p (mem_range.2 hp) fun _ _ n => by simp [kd_eq,n],sum_eq_single_of_mem q (mem_range.2 hq) fun _ _ n => by simp [kd_eq,n],gm_c m p]
  --> ⊢ … - (kd p p * (2 * kd p q - gm m q p) - kd q q * gm m q p + 2 * (kd p q * ∑ i ∈ RM, gm m i i) - ∑ x ∈ RM, Gm m p x q x) = 14 * kd p q - 6 * gm m q p - 2 * (kd p q * ∑ i ∈ RM, gm m i i) + ∑ x ∈ RM, Gm m p x q x
  simp only [m.inner_c,m.normal,← SpinOrbitals.γ.eq_1,kd_eq p p,kd_eq q q,if_true]; spn; ring
end
section
variable {s : Finset ℕ}
theorem f1 {F : ℕ → ℝ} : ∑ a ∈ s, F a = ∑ a ∈ s, F a := rfl
theorem f2 {F : ℕ → ℕ → ℝ} : ∑ a ∈ s, ∑ b ∈ s, F a b = ∑ b ∈ s, ∑ a ∈ s, F a b := sum_comm
theorem f3 {F : ℕ → ℕ → ℕ → ℝ} : ∑ a ∈ s, ∑ b ∈ s, ∑ c ∈ s, F a b c = ∑ c ∈ s, ∑ a ∈ s, ∑ b ∈ s, F a b c := (sc fun _ => f2).trans f2
theorem f4 {F : ℕ → ℕ → ℕ → ℕ → ℝ} : ∑ a ∈ s, ∑ b ∈ s, ∑ c ∈ s, ∑ d ∈ s, F a b c d = ∑ d ∈ s, ∑ a ∈ s, ∑ b ∈ s, ∑ c ∈ s, F a b c d := (sc fun _ => f3).trans f2
theorem f5 {F : ℕ → ℕ → ℕ → ℕ → ℕ → ℝ} : ∑ a ∈ s, ∑ b ∈ s, ∑ c ∈ s, ∑ d ∈ s, ∑ e ∈ s, F a b c d e = ∑ e ∈ s, ∑ a ∈ s, ∑ b ∈ s, ∑ c ∈ s, ∑ d ∈ s, F a b c d e := (sc fun _ => f4).trans f2
end
theorem sos (S : Sos.Facts) (m : SpinOrbitals (·%2) (spinCount 7 4)) : 0 ≤ cz+∑ a ∈ range l_M, ∑ c ∈ range l_M, hz a c*gm m a c+∑ a ∈ range l_M, ∑ b ∈ range l_M, ∑ c ∈ range l_M, ∑ d ∈ range l_M, Wz a b c d*Gm m a b c d := by
  have h := add_nonneg (add_nonneg (add_nonneg (cG0 m) (cG1 m)) (add_nonneg (cQ m) (cT m))) (add_nonneg (cC m) (cH m))
  generalize gm m = g at *; generalize Gm m = G at *
  --> g : ℕ → ℕ → ℝ;  G : ℕ → ℕ → ℕ → ℕ → ℝ
  --> ⊢ 0 ≤ cz + ∑ a ∈ range l_M, ∑ c ∈ range l_M, hz a c * g a c + ∑ a ∈ range l_M, ∑ b ∈ range l_M, ∑ c ∈ range l_M, ∑ d ∈ range l_M, Wz a b c d * G a b c d
  have z (a) : zZ 5 0 a = 0 := by simp [zZ,S.1]
  have z' (a) : zZ 5 a 0 = 0 := by rw [zZ_s,z]
  have w (a b c d) : WT a b c d = ∑ x ∈ range l_M, (z6 a b x c d x+2*z6 x c a x b d-z6 d x a b x c-z6 x c a b x d-z6 c x a x b d) := by
    refine ite_eq_right_iff.2 fun h => ?_
    --> h : mA ≤ min a b ∨ mA ≤ min c d
    --> ⊢ 0 = ∑ x ∈ range l_M, (z6 a b x c d x + 2 * z6 x c a x b d - z6 d x a b x c - z6 x c a b x d - z6 c x a x b d)
    rcases h with h | h <;> rw [le_min_iff] at h <;> simp [z6,te,h.1.not_gt,h.2.not_gt,z,z']
  simp only [cz,hz,Wz,w,Nat.cast_zero]
  generalize range l_M = s at *
  --> s : Finset ℕ;  w : ∀ (a b c d : ℕ), WT a b c d = ∑ x ∈ s, …  ⊢ (long)
  have : ∑ p ∈ s, ∑ q ∈ s, ∑ r ∈ s, ∑ v ∈ s, z4 0 p q r v*G p v q r = ∑ p ∈ s, ∑ v ∈ s, ∑ q ∈ s, ∑ r ∈ s, z4 0 p q r v*G p v q r := f1.trans <| sc fun _ => f3.trans <| sc fun _ => f1.trans <| sc fun _ => rfl
  have : ∑ p ∈ s, ∑ q ∈ s, ∑ r ∈ s, ∑ v ∈ s, z4 1 p q r v*G p v q r = ∑ p ∈ s, ∑ v ∈ s, ∑ q ∈ s, ∑ r ∈ s, z4 1 p q r v*G p v q r := f1.trans <| sc fun _ => f3.trans <| sc fun _ => f1.trans <| sc fun _ => rfl
  have : ∑ p ∈ s, ∑ q ∈ s, ∑ r ∈ s, ∑ v ∈ s, z4 1 p q r v*G p v r q = ∑ p ∈ s, ∑ v ∈ s, ∑ r ∈ s, ∑ q ∈ s, z4 1 p q r v*G p v r q := f1.trans <| sc fun _ => f3.trans <| sc fun _ => f2.trans <| sc fun _ => rfl
  have : ∑ p ∈ s, ∑ q ∈ s, ∑ r ∈ s, z4 0 p q r q*g p r = ∑ p ∈ s, ∑ r ∈ s, ∑ q ∈ s, z4 0 p q r q*g p r := f1.trans <| sc fun _ => f2.trans <| sc fun _ => rfl
  have : ∑ p ∈ s, ∑ q ∈ s, ∑ r ∈ s, z4 1 p q r q*g p r = ∑ p ∈ s, ∑ r ∈ s, ∑ q ∈ s, z4 1 p q r q*g p r := f1.trans <| sc fun _ => f2.trans <| sc fun _ => rfl
  have : ∑ p ∈ s, ∑ q ∈ s, ∑ r ∈ s, z4 2 p q r q*g p r = ∑ p ∈ s, ∑ r ∈ s, ∑ q ∈ s, z4 2 p q r q*g p r := f1.trans <| sc fun _ => f2.trans <| sc fun _ => rfl
  have : ∑ p ∈ s, ∑ q ∈ s, ∑ v ∈ s, z4 2 p q p v*g q v = ∑ q ∈ s, ∑ v ∈ s, ∑ p ∈ s, z4 2 p q p v*g q v := f2.trans <| sc fun _ => f2.trans <| sc fun _ => rfl
  have : ∑ p ∈ s, ∑ q ∈ s, ∑ r ∈ s, z4 2 p q r p*g q r = ∑ q ∈ s, ∑ r ∈ s, ∑ p ∈ s, z4 2 p q r p*g q r := f2.trans <| sc fun _ => f2.trans <| sc fun _ => rfl
  have : ∑ p ∈ s, ∑ q ∈ s, ∑ v ∈ s, z4 2 p q q v*g p v = ∑ p ∈ s, ∑ v ∈ s, ∑ q ∈ s, z4 2 p q q v*g p v := f1.trans <| sc fun _ => f2.trans <| sc fun _ => rfl
  have : ∑ x ∈ s, ∑ p ∈ s, ∑ q ∈ s, ∑ r ∈ s, zZ 5 (1+x) (te p q r)*G x r p q = ∑ x ∈ s, ∑ r ∈ s, ∑ p ∈ s, ∑ q ∈ s, zZ 5 (1+x) (te p q r)*G x r p q := f1.trans <| sc fun _ => f3.trans <| sc fun _ => f1.trans <| sc fun _ => rfl
  have : ∑ p ∈ s, ∑ q ∈ s, ∑ r ∈ s, ∑ v ∈ s, ∑ t ∈ s, z6 p q r v t r*G p q v t = ∑ p ∈ s, ∑ q ∈ s, ∑ v ∈ s, ∑ t ∈ s, ∑ r ∈ s, z6 p q r v t r*G p q v t := f1.trans <| sc fun _ => f1.trans <| sc fun _ => f2.trans <| sc fun _ => f2.trans <| sc fun _ => rfl
  have : ∑ p ∈ s, ∑ q ∈ s, ∑ r ∈ s, ∑ u ∈ s, z6 p q r p q u*g r u = ∑ r ∈ s, ∑ u ∈ s, ∑ p ∈ s, ∑ q ∈ s, z6 p q r p q u*g r u := f3.trans <| sc fun _ => f3.trans <| sc fun _ => f1.trans <| sc fun _ => rfl
  have : ∑ p ∈ s, ∑ q ∈ s, ∑ r ∈ s, ∑ u ∈ s, z6 p q r q p u*g r u = ∑ r ∈ s, ∑ u ∈ s, ∑ p ∈ s, ∑ q ∈ s, z6 p q r q p u*g r u := f3.trans <| sc fun _ => f3.trans <| sc fun _ => f1.trans <| sc fun _ => rfl
  have : ∑ p ∈ s, ∑ q ∈ s, ∑ r ∈ s, ∑ t ∈ s, ∑ u ∈ s, z6 p q r p t u*G r t q u = ∑ r ∈ s, ∑ t ∈ s, ∑ q ∈ s, ∑ u ∈ s, ∑ p ∈ s, z6 p q r p t u*G r t q u := f3.trans <| sc fun _ => f3.trans <| sc fun _ => f2.trans <| sc fun _ => f2.trans <| sc fun _ => rfl
  have : ∑ p ∈ s, ∑ q ∈ s, ∑ r ∈ s, ∑ v ∈ s, ∑ u ∈ s, z6 p q r v q u*G r v u p = ∑ r ∈ s, ∑ v ∈ s, ∑ u ∈ s, ∑ p ∈ s, ∑ q ∈ s, z6 p q r v q u*G r v u p := f3.trans <| sc fun _ => f3.trans <| sc fun _ => f3.trans <| sc fun _ => f1.trans <| sc fun _ => rfl
  have : ∑ p ∈ s, ∑ q ∈ s, ∑ r ∈ s, ∑ v ∈ s, ∑ u ∈ s, z6 p q r v p u*G r v q u = ∑ r ∈ s, ∑ v ∈ s, ∑ q ∈ s, ∑ u ∈ s, ∑ p ∈ s, z6 p q r v p u*G r v q u := f3.trans <| sc fun _ => f3.trans <| sc fun _ => f2.trans <| sc fun _ => f2.trans <| sc fun _ => rfl
  have : ∑ p ∈ s, ∑ q ∈ s, ∑ r ∈ s, ∑ t ∈ s, ∑ u ∈ s, z6 p q r q t u*G r t p u = ∑ r ∈ s, ∑ t ∈ s, ∑ p ∈ s, ∑ u ∈ s, ∑ q ∈ s, z6 p q r q t u*G r t p u := f3.trans <| sc fun _ => f3.trans <| sc fun _ => f1.trans <| sc fun _ => f2.trans <| sc fun _ => rfl
  have : ∑ p ∈ s, ∑ r ∈ s, zZ 4 p p*g r r = ∑ r ∈ s, ∑ p ∈ s, zZ 4 p p*g r r := f2.trans <| sc fun _ => rfl
  have : ∑ p ∈ s, ∑ q ∈ s, ∑ r ∈ s, zZ 3 p q*G p r q r = ∑ p ∈ s, ∑ r ∈ s, ∑ q ∈ s, zZ 3 p q*G p r q r := f1.trans <| sc fun _ => f2.trans <| sc fun _ => rfl
  have : ∑ p ∈ s, ∑ q ∈ s, ∑ r ∈ s, zZ 4 p q*G p r q r = ∑ p ∈ s, ∑ r ∈ s, ∑ q ∈ s, zZ 4 p q*G p r q r := f1.trans <| sc fun _ => f2.trans <| sc fun _ => rfl
  have k (x y : ℝ) (n : ℕ) [n.AtLeastTwo] : x*((ofNat(n) : ℝ)*y) = ofNat(n)*(x*y) := by ring
  have k2 (x : ℝ) (F : ℕ → ℝ) (f p q) : zZ f p q*∑ r ∈ s, F r = ∑ r ∈ s, zZ f p q*F r := mul_sum ..
  have k3 (n : ℕ) [n.AtLeastTwo] (F : ℕ → ℝ) : ∑ r ∈ s, (ofNat(n) : ℝ)*F r = ofNat(n)*∑ r ∈ s, F r := (mul_sum ..).symm
  simp only [mul_add,mul_sub,add_mul,sub_mul,sum_mul,mul_assoc,k,k2 0,sum_add_distrib,sum_sub_distrib,k3] at h ⊢
  simp +contextual only [kd_eq,mul_ite,ite_mul,mul_one,one_mul,mul_zero,zero_mul,sum_ite_irrel,sum_const_zero,sum_ite_eq,if_true] at h ⊢
  simp only [sub_mul,sum_sub_distrib]
  linarith
end W
end
end

-- Module Cov
def Cov.Facts : Prop :=
  (∀ «i» : ℕ, «i» < (Numerics.«gK») → ((0 : ℝ) ≤ (Numerics.«cvc» «i»))) ∧
  (∀ «i» : ℕ, «i» < (Numerics.«wN») → (((Numerics.«gx» (Numerics.«wown» «i») (2 : ℕ)) = (0 : ℝ)) ∧ ((Numerics.«wown» «i») < (Numerics.«gC»)))) ∧
  ((Numerics.«gK») ≤ (Numerics.«gC»)) ∧
  (((Numerics.«nd» (0 : ℕ) (0 : ℕ)) ≤ (-(200 : ℝ))) ∧ (((Numerics.«nd» (1 : ℕ) (0 : ℕ)) ≤ (-(200 : ℝ))) ∧ ((Numerics.«nd» (2 : ℕ) (0 : ℕ)) ≤ (0 : ℝ)))) ∧
  (∀ «d» : ℕ, «d» < (3 : ℕ) → ((200 : ℝ) ≤ (Numerics.«nd» «d» (Numerics.«ndn» «d»)))) ∧
  (∀ «i» : ℕ, «i» < ((Numerics.«ndn» (0 : ℕ)) + (2 : ℕ)) → (∀ «j» : ℕ, «j» < ((Numerics.«ndn» (1 : ℕ)) + (2 : ℕ)) → (∀ «f» : ℕ, «f» < (2 : ℕ) → ((Numerics.«bline» «f» «i» «j») = (0 : ℕ))))) ∧
  True
section
noncomputable section
namespace W
open QM Finset Numerics Real
def gg (i : ℕ) : G := ⟨ga i,gx i 0,gx i 1,gx i 2,exp_pos _⟩
def VG : Space → ℝ := lc wN (fun l => (gg (wown l)).f) wco
@[fun_prop] theorem VG_r : Rapid VG := lc_r (fun _ => G.rapid _) _
def Bd (c x y : ℝ) := 0 ≤ x ∧ 0 ≤ y ∧ if 0 < c then x ≤ y else y ≤ x
theorem Bd.mul {c x y u v} (h : Bd c x y) (k : Bd c u v) : Bd c (x*u) (y*v) := by
  obtain ⟨_,_,_⟩ := h; obtain ⟨_,_,_⟩ := k
  --> left✝³ : 0 ≤ x;  left✝² : 0 ≤ y;  right✝¹ : if 0 < c then x ≤ y else y ≤ x;  left✝¹ : 0 ≤ u
  --> left✝ : 0 ≤ v;  right✝ : if 0 < c then u ≤ v else v ≤ u
  refine ⟨by positivity,by positivity,?_⟩; /-> ⊢ if 0 < c then x * u ≤ y * v else y * v ≤ x * u -/ split_ifs at * <;> gcongr
theorem Bd.add {c x y u v} (h : Bd c x y) (k : Bd c u v) : Bd c (x+u) (y+v) := by
  unfold Bd at *; /-> h : 0 ≤ x ∧ 0 ≤ y ∧ if 0 < c then x ≤ y else y ≤ x;  k : 0 ≤ u ∧ 0 ≤ v ∧ if 0 < c then u ≤ v else v ≤ u  ⊢ 0 ≤ x + u ∧ 0 ≤ y + v ∧ if 0 < c then x + u ≤ y + v else y + v ≤ x + u -/ grind
theorem Bd.le {c x y} (h : Bd c x y) : c*x ≤ c*y := by
  have := h.2.2; /-> this : if 0 < c then x ≤ y else y ≤ x -/ split_ifs at this <;> nlinarith
theorem axis (d) (r : ℝ) (h : nd d 0 ≤ r ∨ r ≤ -200) (k : 200 ≤ nd d (ndn d)) : ∃ i < ndn d+2, ∃ j < ndn d+2, ∃ t ∈ Set.Icc (0:ℝ) 1, ∀ c x a, 0 ≤ a → Bd c (exp (-a*(r-x)^2)) (ip t (bnd c a x d i) (bnd c a x d j)) := by
  by_cases o : nd d 0 ≤ r ∧ r < nd d (ndn d)
  --> o : nd d 0 ≤ r ∧ r < nd d (ndn d)
  · obtain ⟨i,hi,t,ht,e,-⟩ := cell (nd d) _ o.1 o.2
    --> i : ℕ;  hi : i < ndn d;  t : ℝ;  ht : t ∈ Set.Icc 0 1;  e : r = ip t (nd d i) (nd d (i + 1))
    refine ⟨i,by omega,i+1,by omega,t,ht,fun c x a ha => ⟨exp_nonneg _,?_⟩⟩
    --> c x a : ℝ;  ha : 0 ≤ a
    --> ⊢ 0 ≤ ip t (bnd c a x d i) (bnd c a x d (i + 1)) ∧ if 0 < c then rexp (-a * (r - x) ^ 2) ≤ ip t (bnd c a x d i) (bnd c a x d (i + 1)) else ip t (bnd c a x d i) (bnd c a x d (i + 1)) ≤ rexp (-a * (r - x) ^ 2)
    rw [show r-x = ip t (nd d i-x) (nd d (i+1)-x) by rw [e]; unfold ip; /-> ⊢ (1 - t) * nd d i + t * nd d (i + 1) - x = (1 - t) * (nd d i - x) + t * (nd d (i + 1) - x) -/ ring]
    --> ⊢ … ∧ if 0 < c then rexp (-a * ip t (nd d i - x) (nd d (i + 1) - x) ^ 2) ≤ … else … ≤ rexp (-a * ip t (nd d i - x) (nd d (i + 1) - x) ^ 2)
    simp only [bnd,hi.le,Nat.succ_le_of_lt hi,if_true,Nat.add_sub_cancel]
    split_ifs
    --> h✝ : 0 < c
    --> ⊢ 0 ≤ ip t (max (gup a (nd d i - x) (nd d (i - 1) - x)) (gup a (nd d i - x) (nd d (i + 1) - x))) (max (gup a (nd d (i + 1) - x) (nd d i - x)) (gup a (nd d (i + 1) - x) (nd d (i + 1 + 1) - x))) ∧ … ≤ ip t (max (gup a (nd d i - x) (nd d (i - 1) - x)) (gup a (nd d i - x) (nd d (i + 1) - x))) (max (gup a (nd d (i + 1) - x) (nd d i - x)) (gup a (nd d (i + 1) - x) (nd d (i + 1 + 1) - x)))
    · refine (and_iff_right_of_imp (exp_nonneg _).trans).2 ((le_gup ha ht _ _).trans (ip_le ht (le_max_right _ _) (le_max_left _ _)))
    --> h✝ : ¬0 < c
    --> ⊢ 0 ≤ ip t (min (glo a (nd d i - x) (nd d (i - 1) - x)) (glo a (nd d i - x) (nd d (i + 1) - x))) (min (glo a (nd d (i + 1) - x) (nd d i - x)) (glo a (nd d (i + 1) - x) (nd d (i + 1 + 1) - x))) ∧ ip t (min (glo a (nd d i - x) (nd d (i - 1) - x)) (glo a (nd d i - x) (nd d (i + 1) - x))) (min (glo a (nd d (i + 1) - x) (nd d i - x)) (glo a (nd d (i + 1) - x) (nd d (i + 1 + 1) - x))) ≤ …
    · exact ⟨(ip_c t 0).ge.trans (ip_le ht (by simp [glo_nn]) (by simp [glo_nn])),(ip_le ht (min_le_right _ _) (min_le_left _ _)).trans (glo_le ha ht _ _)⟩
  --> o : ¬(nd d 0 ≤ r ∧ r < nd d (ndn d))
  · refine ⟨ndn d+1,by omega,ndn d+1,by omega,0,by simp,fun c x a ha => ⟨exp_nonneg _,?_⟩⟩
    --> c x a : ℝ;  ha : 0 ≤ a
    --> ⊢ 0 ≤ ip 0 (bnd c a x d (ndn d + 1)) (bnd c a x d (ndn d + 1)) ∧ if 0 < c then rexp (-a * (r - x) ^ 2) ≤ ip 0 (bnd c a x d (ndn d + 1)) (bnd c a x d (ndn d + 1)) else ip 0 (bnd c a x d (ndn d + 1)) (bnd c a x d (ndn d + 1)) ≤ rexp (-a * (r - x) ^ 2)
    by_cases hc : 0 < c <;> simp [bnd,hc,exp_nonneg]
    --> hc : 0 < c  ⊢ a * max 0 (200 - |x|) ^ 2 ≤ a * (r - x) ^ 2
    rw [← sq_abs (r-x)]; gcongr; /-> ⊢ max 0 (200 - |x|) ≤ |r - x| -/ grind [abs]
def bb (s i : ℕ) (p : Space) := (gg i).f p+sgn s*(gg i).R.f p
@[fun_prop] theorem bb_t (s i) : Trial (bb s i) := by unfold bb; /-> ⊢ Trial fun p => (gg i).f p + sgn s * (gg i).R.f p -/ fun_prop
@[fun_prop] theorem bb_r (s i) : Rapid (bb s i) := (bb_t s i).rapid
theorem bb_R (s i p) : bb s i (Rf p) = sgn s*bb s i p := by
  simp only [bb,← G.fR,Rf_Rf]; /-> ⊢ (gg i).f (Rf p) + sgn s * (gg i).f p = sgn s * ((gg i).f p + sgn s * (gg i).f (Rf p)) -/ linear_combination (-(gg i).f (Rf p))*sgn_sq s
variable (H : Cov.Facts)
include H
theorem grid (f) (hf : f < 2) (p : Space) : ∑ k ∈ range gC, fco f k*bb 0 k p ≤ if f = 0 then 1 else kap := by
  wlog hp : 0 ≤ p 2
  --> this : Cov.Facts → ∀ f < 2, ∀ (p : Space), 0 ≤ p.ofLp 2 → ∑ k ∈ range gC, fco f k * bb 0 k p ≤ if f = 0 then 1 else kap
  --> hp : ¬0 ≤ p.ofLp 2
  · simpa [bb_R,sgn] using this H f hf (Rf p) (by simp [Rf]; /-> ⊢ p.ofLp 2 ≤ 0 -/ linarith)
  --> hp : 0 ≤ p.ofLp 2
  obtain ⟨-,-,-,h0,h1,h2,-⟩ := H
  --> h0 : nd 0 0 ≤ -200 ∧ nd 1 0 ≤ -200 ∧ nd 2 0 ≤ 0;  h1 : ∀ d < 3, 200 ≤ nd d (ndn d)
  --> h2 : ∀ i < ndn 0 + 2, ∀ j < ndn 1 + 2, ∀ f < 2, bline f i j = 0
  obtain ⟨i,hi,i',hi',t,ht,X⟩ := axis 0 (p 0) (by grind) (h1 _ (by omega))
  --> i : ℕ;  hi : i < ndn 0 + 2;  i' : ℕ;  hi' : i' < ndn 0 + 2;  t : ℝ;  ht : t ∈ Set.Icc 0 1
  --> X : ∀ (c x a : ℝ), 0 ≤ a → Bd c (rexp (-a * (p.ofLp 0 - x) ^ 2)) (ip t (bnd c a x 0 i) (bnd c a x 0 i'))
  obtain ⟨j,hj,j',hj',u,hu,Y⟩ := axis 1 (p 1) (by grind) (h1 _ (by omega))
  --> j : ℕ;  hj : j < ndn 1 + 2;  j' : ℕ;  hj' : j' < ndn 1 + 2;  u : ℝ;  hu : u ∈ Set.Icc 0 1
  --> Y : ∀ (c x a : ℝ), 0 ≤ a → Bd c (rexp (-a * (p.ofLp 1 - x) ^ 2)) (ip u (bnd c a x 1 j) (bnd c a x 1 j'))
  obtain ⟨l,hl,l',hl',v,hv,Z⟩ := axis 2 (p 2) (by grind) (h1 _ (by omega))
  --> l : ℕ;  hl : l < ndn 2 + 2;  l' : ℕ;  hl' : l' < ndn 2 + 2;  v : ℝ;  hv : v ∈ Set.Icc 0 1
  --> Z : ∀ (c x a : ℝ), 0 ≤ a → Bd c (rexp (-a * (p.ofLp 2 - x) ^ 2)) (ip v (bnd c a x 2 l) (bnd c a x 2 l'))
  have A {i j l} (hi : i < ndn 0+2) (hj : j < ndn 1+2) (hl : l < ndn 2+2) : ∑ k ∈ range gC, bx f i k*byy f j k*bz f l k ≤ if f = 0 then 1 else kap := by
    have := sum_eq_zero_iff.1 (h2 i hi j hj f hf) l (mem_range.2 hl)
    --> this : (if ∑ k ∈ range gC, (fun k => bx f i k * byy f j k) k * bz f l k < if f = 0 then 1 else kap then 0 else 1) = 0
    exact le_of_lt (by simpa using this)
  have B {i j} (hi : i < _) (hj : j < _) := ip_le hv (A hi hj hl) (A hi hj hl')
  --> B : ∀ {i j : ℕ}, i < ndn 0 + 2 → j < ndn 1 + 2 → ip v (∑ k ∈ range gC, bx f i k * byy f j k * bz f l k) (∑ k ∈ range gC, bx f i k * byy f j k * bz f l' k) ≤ ip v (if f = 0 then 1 else kap) (if f = 0 then 1 else kap)
  have C {i} (hi : i < _) := ip_le hu (B hi hj) (B hi hj')
  --> C : ∀ {i : ℕ}, i < ndn 0 + 2 → ip u (ip v (∑ k ∈ range gC, bx f i k * byy f j k * bz f l k) (∑ k ∈ range gC, bx f i k * byy f j k * bz f l' k)) (ip v (∑ k ∈ range gC, bx f i k * byy f j' k * bz f l k) (∑ k ∈ range gC, bx f i k * byy f j' k * bz f l' k)) ≤ ip u (ip v (if f = 0 then 1 else kap) (if f = 0 then 1 else kap)) (ip v (if f = 0 then 1 else kap) (if f = 0 then 1 else kap))
  have D := ip_le ht (C hi) (C hi')
  simp only [ip_c,← ip_sum] at D
  refine (sl fun k _ => ?_).trans D
  --> k : ℕ;  x✝ : k < gC
  --> ⊢ fco f k * bb 0 k p ≤ ip t (ip u (ip v (bx f i k * byy f j k * bz f l k) (bx f i k * byy f j k * bz f l' k)) (ip v (bx f i k * byy f j' k * bz f l k) (bx f i k * byy f j' k * bz f l' k))) (ip u (ip v (bx f i' k * byy f j k * bz f l k) (bx f i' k * byy f j k * bz f l' k)) (ip v (bx f i' k * byy f j' k * bz f l k) (bx f i' k * byy f j' k * bz f l' k)))
  have a : 0 ≤ ga k := (gg k).pos.le
  have := (((X (fco f k) (gx k 0) _ a).mul (Y _ (gx k 1) _ a)).mul ((Z _ (gx k 2) _ a).add (Z _ (-gx k 2) _ a))).le
  refine le_trans (le_of_eq ?_) (this.trans (le_of_eq ?_))
  --> ⊢ fco f k * bb 0 k p = fco f k * (rexp (-ga k * (p.ofLp 0 - gx k 0) ^ 2) * rexp (-ga k * (p.ofLp 1 - gx k 1) ^ 2) * (rexp (-ga k * (p.ofLp 2 - gx k 2) ^ 2) + rexp (-ga k * (p.ofLp 2 - -gx k 2) ^ 2)))
  · congr 1; simp only [bb,G.f,G.ns,mul_add,← exp_add,sgn,if_true,one_mul]; /-> ⊢ rexp (-(gg k).a * dd (p.ofLp 0 - (gg k).x) (p.ofLp 1 - (gg k).y) (p.ofLp 2 - (gg k).z)) + rexp (-(gg k).R.a * dd (p.ofLp 0 - (gg k).R.x) (p.ofLp 1 - (gg k).R.y) (p.ofLp 2 - (gg k).R.z)) = rexp (-ga k * (p.ofLp 0 - gx k 0) ^ 2 + -ga k * (p.ofLp 1 - gx k 1) ^ 2 + -ga k * (p.ofLp 2 - gx k 2) ^ 2) + rexp (-ga k * (p.ofLp 0 - gx k 0) ^ 2 + -ga k * (p.ofLp 1 - gx k 1) ^ 2 + -ga k * (p.ofLp 2 - -gx k 2) ^ 2) -/ congr 2 <;> simp only [gg,G.R,dd] <;> ring
  --> ⊢ fco f k * (ip t (bnd (fco f k) (ga k) (gx k 0) 0 i) (bnd (fco f k) (ga k) (gx k 0) 0 i') * ip u (bnd (fco f k) (ga k) (gx k 1) 1 j) (bnd (fco f k) (ga k) (gx k 1) 1 j') * (ip v (bnd (fco f k) (ga k) (gx k 2) 2 l) (bnd (fco f k) (ga k) (gx k 2) 2 l') + ip v (bnd (fco f k) (ga k) (-gx k 2) 2 l) (bnd (fco f k) (ga k) (-gx k 2) 2 l'))) = …
  · simp only [ip,bx,byy,bz]; ring
theorem wR {l} (hl : l < wN) : (gg (wown l)).R = gg (wown l) := G.R0 _ (H.2.1 l (by simpa)).1
theorem VG_R (p) : VG (Rf p) = VG p := sr fun l hl => by simp only [G.fR,wR H hl]
omit H in
theorem sum_lt {n m} (h : n ≤ m) (f : ℕ → ℝ) : ∑ k ∈ range m, (if k < n then f k else 0) = ∑ k ∈ range n, f k := by
  rw [← sum_filter]; congr 1; ext; simp; omega
omit H in
theorem par_int {s} {u : Space → ℝ} (hu : Rapid u) (hs : ∀ p, u (Rf p) = sgn s*u p) {f g : Space → ℝ} (e : ∀ p, f (Rf p) = g p) : ∫ p, g p*u p = sgn s*∫ p, f p*u p := by
  rw [← intR,← integral_const_mul]; /-> ⊢ ∫ (x : Space), g (Rf x) * u (Rf x) = ∫ (a : Space), sgn s * (f a * u a) -/ exact ic fun p => by rw [← e,Rf_Rf,hs]; /-> p : Space  ⊢ f p * (sgn s * u p) = sgn s * (f p * u p) -/ ring
omit H in
theorem par_int2 {s} {u : Space → ℝ} (hu : Rapid u) (hs : ∀ p, u (Rf p) = sgn s*u p) {f g : Space → ℝ} (hf : Rapid f) (hg : Rapid g) (e : ∀ p, f (Rf p) = g p) : ∫ p, (f p+sgn s*g p)*u p = 2*∫ p, f p*u p := by
  simp only [add_mul,mul_assoc]; splitI; rw [par_int hu hs e,← mul_assoc,sgn_sq]; /-> ⊢ (∫ (a : Space), f a * u a) + 1 * ∫ (p : Space), f p * u p = 2 * ∫ (a : Space), f a * u a -/ ring
theorem crude {s} {u : Space → ℝ} (hu : Trial u) (hs : ∀ p, u (Rf p) = sgn s*u p) : 0 ≤ form₁ VG u u+kap*(∫ p, u p^2)+∑ k ∈ range gK, cvc k*cub (ga k/π)/2*(∫ p, bb s k p*u p)^2 := by
  have A (p) : ∑ k ∈ range gK, cvc k/ga k*bb 0 k p ≤ 1 := by
    simpa [fco,ite_div,sum_lt H.2.2.1] using grid H 0 (by omega) p
  have B (p) : -VG p ≤ kap+∑ k ∈ range gK, cvc k*bb 0 k p := by
    have := grid H 1 (by omega) p
    --> this : ∑ k ∈ range gC, fco 1 k * bb 0 k p ≤ if 1 = 0 then 1 else kap
    simp [fco,sub_mul,sum_mul,sum_lt H.2.2.1] at this
    --> this : -∑ k ∈ range gK, cvc k * bb 0 k p ≤ kap + ∑ x ∈ range gC, ∑ x_1 ∈ range wN, if wown x_1 = x then wco x_1 / 2 * bb 0 x p else 0
    have e : ∑ k ∈ range gC, ∑ l ∈ range wN, (if wown l = k then wco l/2*bb 0 k p else 0) = VG p := by
      rw [sum_comm]; /-> ⊢ (∑ y ∈ range wN, ∑ x ∈ range gC, if wown y = x then wco y / 2 * bb 0 x p else 0) = VG p -/ exact sr fun l hl => by simp [(H.2.1 l (by simpa)).2,bb,sgn,wR H hl]; /-> l : ℕ;  hl : l < wN  ⊢ wco l / 2 * ((gg (wown l)).f p + (gg (wown l)).f p) = wco l * (gg (wown l)).f p -/ ring
    linarith
  have A' : ∫ p, (∑ k ∈ range gK, cvc k/ga k*bb 0 k p)*gradSq u p ≤ ∫ p, gradSq u p :=
    integral_mono (by fun_prop) (by fun_prop) fun p => mul_le_of_le_one_left (by unfold gradSq; positivity) (A p)
  have B' : ∫ p, -VG p*u p^2 ≤ ∫ p, (kap+∑ k ∈ range gK, cvc k*bb 0 k p)*u p^2 :=
    integral_mono (by fun_prop) (by fun_prop) fun p => mul_le_mul_of_nonneg_right (B p) (sq_nonneg _)
  have C : ∑ k ∈ range gK, cvc k*∫ p, bb 0 k p*u p^2 ≤ ∑ k ∈ range gK, (cvc k/ga k*(∫ p, bb 0 k p*gradSq u p)/2+cvc k*cub (ga k/π)/2*(∫ p, bb s k p*u p)^2) := sl fun k hk => by
    --> k : ℕ;  hk : k < gK
    --> ⊢ cvc k * ∫ (p : Space), bb 0 k p * u p ^ 2 ≤ (cvc k / ga k * ∫ (p : Space), bb 0 k p * gradSq u p) / 2 + …
    have := mul_le_mul_of_nonneg_left (add_le_add ((gg k).poin hu) ((gg k).R.poin hu)) (H.1 k (by simpa))
    --> this : cvc k * ((∫ (p : Space), (gg k).f p * u p ^ 2) + ∫ (p : Space), (gg k).R.f p * u p ^ 2) ≤ cvc k * ((∫ (p : Space), (gg k).f p * gradSq u p) / (2 * (gg k).a) + cub ((gg k).a / π) * (∫ (p : Space), (gg k).f p * u p) ^ 2 + ((∫ (p : Space), (gg k).R.f p * gradSq u p) / (2 * (gg k).R.a) + cub ((gg k).R.a / π) * (∫ (p : Space), (gg k).R.f p * u p) ^ 2))
    rw [par_int hu.rapid hs (gg k).fR,mul_pow,sq (sgn s),sgn_sq] at this
    --> this : … ≤ cvc k * (… + (… + cub ((gg k).R.a / π) * (1 * (∫ (p : Space), (gg k).f p * u p) ^ 2)))
    unfold bb; rw [par_int2 hu.rapid hs (G.rapid _) (G.rapid _) (gg k).fR]
    --> ⊢ cvc k * ∫ (p : Space), ((gg k).f p + sgn 0 * (gg k).R.f p) * u p ^ 2 ≤ (cvc k / ga k * ∫ (p : Space), ((gg k).f p + sgn 0 * (gg k).R.f p) * gradSq u p) / 2 + cvc k * cub (ga k / π) / 2 * (2 * ∫ (p : Space), (gg k).f p * u p) ^ 2
    simp only [sgn,if_true,one_mul,add_mul]; splitI
    --> ⊢ cvc k * ((∫ (a : Space), (gg k).f a * u a ^ 2) + ∫ (a : Space), (gg k).R.f a * u a ^ 2) ≤ cvc k / ga k * ((∫ (a : Space), (gg k).f a * gradSq u a) + ∫ (a : Space), (gg k).R.f a * gradSq u a) / 2 + …
    refine this.trans (le_of_eq ?_); simp only [G.R,gg]; ring
  rw [sum_add_distrib,← sum_div] at C
  --> C : … ≤ (∑ i ∈ range gK, cvc i / ga i * ∫ (p : Space), bb 0 i p * gradSq u p) / 2 + ∑ x ∈ range gK, cvc x * cub (ga x / π) / 2 * (∫ (p : Space), bb s x p * u p) ^ 2
  rw [form₁_self (by fun_prop) hu]
  --> ⊢ 0 ≤ (((∫ (x : Space), gradSq u x) / 2 + ∫ (x : Space), VG x * u x ^ 2) + kap * ∫ (p : Space), u p ^ 2) + …
  revert A' B'; simp only [add_mul,sum_mul,mul_assoc,neg_mul]; splitI; intros; /-> A'✝ : ∑ x ∈ range gK, cvc x / ga x * ∫ (a : Space), bb 0 x a * gradSq u a ≤ ∫ (p : Space), gradSq u p;  B'✝ : -∫ (a : Space), VG a * u a ^ 2 ≤ (kap * ∫ (a : Space), u a ^ 2) + ∑ x ∈ range gK, cvc x * ∫ (a : Space), bb 0 x a * u a ^ 2  ⊢ 0 ≤ (((∫ (p : Space), gradSq u p) / 2 + ∫ (x : Space), VG x * u x ^ 2) + kap * ∫ (a : Space), u a ^ 2) + … -/ linarith
end W
end
end

-- Module One
def One.Facts : Prop :=
  ((Numerics.«hN») ≤ (Numerics.«gK»)) ∧
  (∀ «s» : ℕ, «s» < (2 : ℕ) → ((0 : ℝ) < (Numerics.«odl» «s»))) ∧
  (∀ «s» : ℕ, «s» < (2 : ℕ) → (Numerics.psd (Numerics.«gK») fun «k» «l» : ℕ => ((Numerics.«oF» «s» «k» «l») - (if («k» < (Numerics.«hN»)) then (if («l» < (Numerics.«hN»)) then (Numerics.«oH» «s» «k» «l») else ((0 : ℝ))) else ((0 : ℝ)))))) ∧
  True
section
noncomputable section
namespace W
open QM Finset Numerics Real
def G.A (g : G) (p : Space) := g.t p+VG p*g.f p
@[fun_prop] theorem G.A_r (g : G) : Rapid g.A := by unfold G.A; /-> ⊢ Rapid fun p => g.t p + VG p * g.f p -/ fun_prop
def ab (s i : ℕ) (p : Space) := (gg i).A p+sgn s*(gg i).R.A p
@[fun_prop] theorem ab_r (s i) : Rapid (ab s i) := by unfold ab; /-> ⊢ Rapid fun p => (gg i).A p + sgn s * (gg i).R.A p -/ fun_prop
def PE (m) (g h : G) := pE m g.a g.x g.y g.z h.a h.x h.y h.z
theorem icm {f g : Space → ℝ} : ∫ p, f p*g p = ∫ p, g p*f p := ic fun _ => mul_comm _ _
theorem PE1 (g h : G) : ∫ p, g.A p*h.f p = PE 1 g h := by
  simp only [G.A,add_mul,mul_assoc,G.fmul,mul_left_comm (VG _)]; splitI
  --> ⊢ (∫ (a : Space), g.t a * h.f a) + g.K h * ∫ (a : Space), VG a * (g.mul h).f a = PE 1 g h
  rw [VG,lc_i (fun _ => G.rapid _) (G.rapid _)]; simp only [G.ov,G.lv]; /-> ⊢ (glv g.a h.a (g.d h) + g.K h * dt wN wco fun i => gov (gg (wown i)).a (g.mul h).a ((gg (wown i)).d (g.mul h))) = PE 1 g h -/ rfl
theorem TV (g h : G) : ∫ p, g.t p*(VG p*h.f p) = pTV g.a g.x g.y g.z h.a h.x h.y h.z := by
  simp only [VG,lc,sum_mul,mul_assoc,G.fmul,mul_sum,mul_left_comm (g.t _)]; splitI; simp only [G.lv]; /-> ⊢ ∑ x ∈ range wN, wco x * ((gg (wown x)).K h * glv g.a ((gg (wown x)).mul h).a (g.d ((gg (wown x)).mul h))) = pTV g.a g.x g.y g.z h.a h.x h.y h.z -/ rfl
theorem ab_form (s i) {u} (hu : Trial u) : form₁ VG (bb s i) u = ∫ p, ab s i p*u p := by
  have w : Weight VG := by fun_prop
  unfold bb ab; rw [form₁_add w (by fun_prop) (by fun_prop) hu,form₁_const_mul,G.green _ w hu,G.green _ w hu]
  --> ⊢ (∫ (p : Space), ((gg i).t p + VG p * (gg i).f p) * u p) + sgn s * ∫ (p : Space), ((gg i).R.t p + VG p * (gg i).R.f p) * u p = ∫ (p : Space), ((gg i).A p + sgn s * (gg i).R.A p) * u p
  symm; simp only [add_mul (G.A _ _),mul_assoc]; splitI; /-> ⊢ (∫ (a : Space), (gg i).A a * u a) + sgn s * ∫ (a : Space), (gg i).R.A a * u a = … -/ rfl
theorem bbI (s i j) {u : Space → ℝ} (F : G → Space → ℝ) (hu : Rapid u) (hF : ∀ g, Rapid (F g)) {m} (h : ∀ g, ∫ p, u p*F g p = PE m (gg i) g) : ∫ p, u p*(F (gg j) p+sgn s*F (gg j).R p) = pI m i j 0+sgn s*pI m i j 1 := by
  simp only [mul_add,mul_left_comm (u _)]; splitI; rw [h,h]; /-> ⊢ PE m (gg i) (gg j) + sgn s * PE m (gg i) (gg j).R = pI m i j 0 + sgn s * pI m i j 1 -/ rfl
def OI (s m i j) := 2*(pI m i j 0+sgn s*pI m i j 1)
theorem OI0 (s i j) : ∫ p, bb s i p*bb s j p = OI s 0 i j :=
  (par_int2 (bb_r s j) (bb_R s j) (G.rapid _) (G.rapid _) (gg i).fR).trans (congrArg (2*·) (bbI s i j G.f (G.rapid _) G.rapid (m := 0) (G.ov _)))
theorem mvv_eq {s m} (h : ∀ i j, OI s m i j = OI s m j i) (i j) : mvv s m i j = OI s m (vi i) (vi j) := by
  rw [← mm_symm (F := fun i j => OI s m (vi i) (vi j)) (h _ _)]
  --> ⊢ mvv s m i j = OI s m (vi (max i j)) (vi (min i j))
  by_cases z : gx (vi (min i j)) 2 = 0 <;> simp [mvv,svv,tvv,OI,z,pI]
variable (H : Cov.Facts)
include H
theorem AR (g : G) (p) : g.A (Rf p) = g.R.A p := by simp only [G.A,G.fR,G.tR,VG_R H]
theorem V2 (g : G) : ∫ p, VG p*VG p*g.f p = pV2 g.a g.x g.y g.z := by
  simp only [VG,lc,sum_mul_sum]
  --> ⊢ ∫ (p : Space), (∑ i ∈ range wN, ∑ j ∈ range wN, wco i * (gg (wown i)).f p * (wco j * (gg (wown j)).f p)) * g.f p = pV2 g.a g.x g.y g.z
  simp only [tri_sum,pV2]
  have e (k l) (p) : wco l*(gg (wown l)).f p*(wco k*(gg (wown k)).f p)+wco k*(gg (wown k)).f p*(wco l*(gg (wown l)).f p) = 2*(wco l*(gg (wown l)).f p*(wco k*(gg (wown k)).f p)) := by ring
  simp only [e,← mul_sum (a := (2:ℝ))]
  simp only [mul_mul_mul_comm (wco _) _ (wco _),G.fmul]
  simp only [sum_mul,add_mul,mul_assoc]; splitI; simp only [G.ov]
  have z {l} (hl : l < wN) : gx (wown l) 2 = 0 := (H.2.1 l (by simpa)).1
  have c (t : ℝ) : cub (π/t) = cub π/cub t := by simp only [cub,sqrt_div pi_pos.le]; /-> ⊢ π / t * (√π / √t) = π * √π / (t * √t) -/ ring
  refine sr fun k hk => congrArg₂ _ (congrArg _ (sr fun l hl => ?_)) ?_
  --> k : ℕ;  hk : k < wN;  l : ℕ;  hl : l < k
  --> ⊢ wco k * (wco l * ((gg (wown k)).K (gg (wown l)) * gov ((gg (wown k)).mul (gg (wown l))).a g.a (((gg (wown k)).mul (gg (wown l))).d g))) = w2c k l / cub (w2a k l + g.a) * rexp (w2a k l * -g.a / (w2a k l + g.a) * ((w2x k l 0 - g.x) * (w2x k l 0 - g.x) + (w2x k l 1 - g.y) * (w2x k l 1 - g.y) + g.z * g.z))
  on_goal 1 => have := z (hl.trans hk)
  on_goal 2 => have := z hk
  --> this : gx (wown l) 2 = 0
  all_goals simp only [w2c,w2a,w2x,gov,c,G.K,G.d,G.mul,gg,z hk,this,show ∀ a b, cen a 0 b 0 = 0 by simp [cen]]; generalize gk _ _ _ = K; simp only [dd]; ring_nf
theorem PE2 (g h : G) : ∫ p, g.A p*h.A p = PE 2 g h := by
  have this (p : Space) : g.A p*h.A p = g.t p*h.t p+g.t p*(VG p*h.f p)+h.t p*(VG p*g.f p)+g.K h*(VG p*VG p*(g.mul h).f p) := by
    unfold G.A; /-> ⊢ (g.t p + VG p * g.f p) * (h.t p + VG p * h.f p) = … -/ linear_combination VG p^2*g.fmul h p
  simp only [this]; splitI; rw [TV,TV,V2 H,G.ll]; /-> ⊢ gll g.a h.a (g.d h) + pTV g.a g.x g.y g.z h.a h.x h.y h.z + pTV h.a h.x h.y h.z g.a g.x g.y g.z + g.K h * pV2 (g.mul h).a (g.mul h).x (g.mul h).y (g.mul h).z = PE 2 g h -/ rfl
theorem OI1 (s i j) : ∫ p, ab s i p*bb s j p = OI s 1 i j :=
  (par_int2 (bb_r s j) (bb_R s j) (G.A_r _) (G.A_r _) (AR H (gg i))).trans (congrArg (2*·) (bbI s i j G.f (G.A_r _) G.rapid (PE1 _)))
theorem OI2 (s i j) : ∫ p, ab s i p*ab s j p = OI s 2 i j :=
  (par_int2 (ab_r s j) (fun p => by simp only [ab,← AR H,Rf_Rf]; linear_combination (-(gg j).A (Rf p))*sgn_sq s) (G.A_r _) (G.A_r _) (AR H (gg i))).trans (congrArg (2*·) (bbI s i j G.A (G.A_r _) G.A_r (PE2 H _)))
omit H in
theorem form_exp {V u v : Space → ℝ} (w : Weight V) (hu : Trial u) (hv : Trial v) (c : ℝ) : form₁ V (fun p => u p+c*v p) (fun p => u p+c*v p) = form₁ V u u+2*c*form₁ V v u+c^2*form₁ V v v := by
  have e {f} (hf : Trial f) : form₁ V (fun p => u p+c*v p) f = form₁ V f u+c*form₁ V f v := by
    rw [form₁_add w hu (by fun_prop) hf,form₁_const_mul,form₁_comm (φ := u),form₁_comm (φ := v)]
  rw [e (by fun_prop),e hu,e hv,form₁_comm (φ := u) (ψ := v)]; /-> ⊢ form₁ V u u + c * form₁ V v u + c * (form₁ V v u + c * form₁ V v v) = … -/ ring
theorem goer (O : One.Facts) {s} (h2 : s < 2) {u : Space → ℝ} (hu : Trial u) (hs : ∀ p, u (Rf p) = sgn s*u p) : oe s*(∫ p, u p^2)+quad hN (oH s) (fun k => ∫ p, bb s k p*u p) ≤ form₁ VG u u := by
  set y := fun k => ∫ p, bb s k p*u p
  --> ⊢ (oe s * ∫ (p : Space), u p ^ 2) + quad hN (oH s) y ≤ form₁ VG u u
  have hd : 0 < odl s := O.2.1 s h2
  have P : quad hN (oH s) y ≤ quad gK (oF s) y := by
    have := quad_le (O.2.2.1 s h2) y
    --> this : quad gK (fun i j => if i < hN then if j < hN then oH s i j else 0 else 0) y ≤ quad gK (oF s) y
    simpa [quad,sum_lt O.1] using this
  let c := mv gK (oP s) y; let d := mv gK (oX s) y; let z := mv gK (oZ s) y
  obtain ⟨v,ev⟩ : ∃ v, v = lc vN (fun i => bb s (vi i)) c := ⟨_,rfl⟩
  obtain ⟨a,ea⟩ : ∃ v, v = lc vN (fun i => ab s (vi i)) c := ⟨_,rfl⟩
  obtain ⟨l,el⟩ : ∃ v, v = lc gK (bb s) d := ⟨_,rfl⟩
  have hv : Trial v := ev ▸ lc_t (fun _ => bb_t _ _) _
  have ha : Rapid a := ea ▸ lc_r (fun _ => ab_r _ _) _
  have hl : Rapid l := el ▸ lc_r (fun _ => bb_r _ _) _
  have F {f} (hf : Trial f) : form₁ VG v f = ∫ p, a p*f p := by
    rw [ea,ev,lc_i (fun _ => ab_r _ _) hf.rapid]; simp only [← ab_form _ _ hf]
    --> ⊢ form₁ VG (lc vN (fun i => bb s (vi i)) c) f = dt vN c fun i => form₁ VG (bb s (vi i)) f
    unfold lc; /-> ⊢ form₁ VG (fun p => ∑ i ∈ range vN, c i * (fun i => bb s (vi i)) i p) f = … -/ simpa [dt] using form₁_sum_sum (V := VG) (by fun_prop) (range vN) (range 1) c (fun _ => 1) (fun i _ => bb_t s (vi i)) (fun _ _ => hf)
  have Z (k) (hk : k < gK) : ∫ p, bb s k p*(u p+ -1*v p) = z k := by
    have : z k = y k-mv vN (oD s) c k := by
      simp only [c,mv_mv]; /-> ⊢ z k = y k - mv gK (fun i k => ∑ j ∈ range vN, oD s i j * oP s j k) y k -/ simp [z,mv,oZ,sub_mul,kd_eq,hk]
    simp only [mul_add,neg_one_mul,mul_neg]; splitI
    --> ⊢ (∫ (a : Space), bb s k a * u a) + -∫ (a : Space), bb s k a * v a = z k
    rw [this,icm (g := v),ev,lc_i (fun _ => bb_r _ _) (bb_r _ _)]
    --> ⊢ ((∫ (a : Space), bb s k a * u a) + -dt vN c fun i => ∫ (p : Space), bb s (vi i) p * bb s k p) = y k - mv vN (oD s) c k
    exact congrArg (y k-·) (sc fun i => by dsimp only; rw [icm,OI0,mul_comm]; /-> i : ℕ  ⊢ OI s 0 k (vi i) * c i = oD s k i * c i -/ rfl)
  have C := crude H (s := s) (u := fun p => u p+ -1*v p) (by fun_prop) fun p => by
    --> p : Space  ⊢ u (Rf p) + -1 * v (Rf p) = sgn s * (u p + -1 * v p)
    simp only [hs,ev,lc,bb_R,mul_left_comm _ (sgn s),← mul_sum]; /-> ⊢ sgn s * u p + sgn s * (-1 * ∑ i ∈ range vN, c i * bb s (vi i) p) = sgn s * (u p + -1 * ∑ i ∈ range vN, c i * bb s (vi i) p) -/ ring
  --> C : 0 ≤ ((form₁ VG (fun p => u p + -1 * v p) fun p => u p + -1 * v p) + kap * ∫ (p : Space), (u p + -1 * v p) ^ 2) + ∑ k ∈ range gK, cvc k * cub (ga k / π) / 2 * (∫ (p : Space), bb s k p * (u p + -1 * v p)) ^ 2
  rw [form_exp (by fun_prop) hu hv,F hu,F hv,sr (g := fun k => z k*mv gK (o3 s) y k) fun k hk => by
    --> C : 0 ≤ (((form₁ VG u u + 2 * -1 * ∫ (p : Space), a p * u p) + (-1) ^ 2 * ∫ (p : Space), a p * v p) + …) + …
    --> k : ℕ;  hk : k < gK
    --> ⊢ cvc k * cub (ga k / π) / 2 * (∫ (p : Space), bb s k p * (u p + -1 * v p)) ^ 2 = z k * mv gK (o3 s) y k
    rw [Z k hk]; simp only [z,mv,o3,mul_assoc,← mul_sum,oR]; ring] at C
  --> C : 0 ≤ (((form₁ VG u u + 2 * -1 * ∫ (p : Space), a p * u p) + (-1) ^ 2 * ∫ (p : Space), a p * v p) + …) + ∑ i ∈ range gK, z i * mv gK (o3 s) y i
  have L : ∫ p, l p*(u p+ -1*v p) = dt gK d z := by
    rw [el,lc_i (bb_r s) (by fun_prop)]; /-> ⊢ (dt gK d fun i => ∫ (p : Space), bb s i p * (u p + -1 * v p)) = dt gK d z -/ exact sr fun k hk => by simp only [Z k hk]
  have m0 := mvv_eq (s := s) (m := 0) fun i j => by rw [← OI0,icm,OI0]
  --> m0 : ∀ (i j : ℕ), mvv s 0 i j = OI s 0 (vi i) (vi j)
  have m1 := mvv_eq (s := s) (m := 1) fun i j => by simp only [← OI1 H,← ab_form _ _ (bb_t _ _)]; /-> i j : ℕ  ⊢ form₁ VG (bb s i) (bb s j) = form₁ VG (bb s j) (bb s i) -/ exact form₁_comm
  --> m1 : ∀ (i j : ℕ), mvv s 1 i j = OI s 1 (vi i) (vi j)
  have m2 := mvv_eq (s := s) (m := 2) fun i j => by rw [← OI2 H,icm,OI2 H]
  --> m2 : ∀ (i j : ℕ), mvv s 2 i j = OI s 2 (vi i) (vi j)
  have Q : quad gK (oF s) y = dt vN c (mv vN (oA s) c)+dt vN c (mv gK (oB s) d)+2*dt gK d z-dt gK d (mv gK (oC s) d)-dt gK z (mv gK (o3 s) y) := by
    have : quad gK (oF s) y = dt vN c (mv gK (o1 s) y)+dt gK d (mv gK (o2 s) y)-dt gK z (mv gK (o3 s) y) := by
      simp only [c,d,z,dt_mv,← quad_add,← quad_sub]; /-> ⊢ quad gK (oF s) y = quad gK (fun i j => ∑ i_1 ∈ range vN, oP s i_1 i * o1 s i_1 j + ∑ i_1 ∈ range gK, oX s i_1 i * o2 s i_1 j - ∑ i_1 ∈ range gK, oZ s i_1 i * o3 s i_1 j) y -/ rfl
    have e1 (i) : mv gK (o1 s) y i = mv vN (oA s) c i+mv gK (oB s) d i := by
      simp only [c,d,mv_mv]; /-> ⊢ mv gK (o1 s) y i = mv gK (fun i k => ∑ j ∈ range vN, oA s i j * oP s j k) y i + mv gK (fun i k => ∑ j ∈ range gK, oB s i j * oX s j k) y i -/ simp only [mv,o1,add_mul,sum_add_distrib]
    have e2 (i) : mv gK (o2 s) y i = 2*z i-mv gK (oC s) d i := by
      simp only [d,mv_mv]; /-> ⊢ mv gK (o2 s) y i = 2 * z i - mv gK (fun i k => ∑ j ∈ range gK, oC s i j * oX s j k) y i -/ simp only [z,mv,o2,sub_mul,sum_sub_distrib,mul_assoc,mul_sum]
    simp only [this,dt,e1,e2,mul_add,mul_sub,sum_add_distrib,sum_sub_distrib,mul_left_comm _ (2:ℝ),← mul_sum]; /-> ⊢ ∑ x ∈ range vN, c x * mv vN (oA s) c x + ∑ x ∈ range vN, c x * mv gK (oB s) d x + (2 * ∑ i ∈ range gK, d i * z i - ∑ x ∈ range gK, d x * mv gK (oC s) d x) - ∑ k ∈ range gK, z k * mv gK (o3 s) y k = ∑ x ∈ range vN, c x * mv vN (oA s) c x + ∑ x ∈ range vN, c x * mv gK (oB s) d x + 2 * ∑ k ∈ range gK, d k * z k - ∑ k ∈ range gK, d k * mv gK (oC s) d k - ∑ k ∈ range gK, z k * mv gK (o3 s) y k -/ ring
  have rb (i) := bb_r s (vi i); have ra (i) := ab_r s (vi i)
  --> rb : ∀ (i : ℕ), Rapid (bb s (vi i));  ra : ∀ (i : ℕ), Rapid (ab s (vi i))
  have E1 : dt vN c (mv vN (oA s) c) = (∫ p, a p*v p)-oe s*(∫ p, v p*v p)-((∫ p, a p*a p)-2*oe s*(∫ p, a p*v p)+oe s^2*∫ p, v p*v p)/odl s := by
    rw [ea,ev,lc_ii ra rb fun _ _ => OI1 H _ _ _,lc_ii ra ra fun _ _ => OI2 H _ _ _,lc_ii rb rb fun _ _ => OI0 _ _ _]
    --> ⊢ dt vN c (mv vN (oA s) c) = dt vN c (mv vN (fun x x_1 => OI s 1 (vi x) (vi x_1)) c) - oe s * dt vN c (mv vN (fun x x_1 => OI s 0 (vi x) (vi x_1)) c) - (dt vN c (mv vN (fun x x_1 => OI s 2 (vi x) (vi x_1)) c) - 2 * oe s * dt vN c (mv vN (fun x x_1 => OI s 1 (vi x) (vi x_1)) c) + oe s ^ 2 * dt vN c (mv vN (fun x x_1 => OI s 0 (vi x) (vi x_1)) c)) / odl s
    simp only [dt,mv,mul_sum,sum_div,← sum_add_distrib,← sum_sub_distrib,oA,m0,m1,m2]; exact sc fun _ => sc fun _ => by ring
  have E2 : dt vN c (mv gK (oB s) d) = 2*((∫ p, a p*l p)-oe s*∫ p, v p*l p)/odl s := by
    rw [ea,ev,el,lc_ii ra (bb_r s) fun _ _ => OI1 H _ _ _,lc_ii rb (bb_r s) fun _ _ => OI0 _ _ _]
    --> ⊢ dt vN c (mv gK (oB s) d) = 2 * (dt vN c (mv gK (fun x => OI s 1 (vi x)) d) - oe s * dt vN c (mv gK (fun x => OI s 0 (vi x)) d)) / odl s
    simp only [dt,mv,mul_sum,sum_div,← sum_sub_distrib,oB,OI,oS,tvl]; /-> ⊢ ∑ k ∈ range vN, ∑ i ∈ range gK, c k * (2 * (2 * (pI 1 (vi k) i 0 + sgn s * pI 1 (vi k) i 1) - oe s * (2 * (pI 0 (vi k) i 0 + sgn s * pI 0 (vi k) i 1))) / odl s * d i) = ∑ x ∈ range vN, ∑ i ∈ range gK, 2 * (c x * (2 * (pI 1 (vi x) i 0 + sgn s * pI 1 (vi x) i 1) * d i) - oe s * (c x * (2 * (pI 0 (vi x) i 0 + sgn s * pI 0 (vi x) i 1) * d i))) / odl s -/ exact sc fun _ => sc fun _ => by ring
  have E3 : dt gK d (mv gK (oC s) d) = (∫ p, l p*l p)/odl s := by
    rw [el,lc_ii (bb_r s) (bb_r s) fun _ _ => OI0 _ _ _]
    --> ⊢ dt gK d (mv gK (oC s) d) = dt gK d (mv gK (OI s 0) d) / odl s
    simp only [dt,mv,mul_sum,sum_div,oC,OI,oS]; /-> ⊢ ∑ k ∈ range gK, ∑ i ∈ range gK, d k * (2 * (pI 0 k i 0 + sgn s * pI 0 k i 1) / odl s * d i) = ∑ x ∈ range gK, ∑ i ∈ range gK, d x * (2 * (pI 0 x i 0 + sgn s * pI 0 x i 1) * d i) / odl s -/ exact sc fun _ => sc fun _ => by ring
  have S : 0 ≤ ∫ p, (a p*a p-2*oe s*(a p*v p)+oe s^2*(v p*v p))/odl s-2*(a p*l p-oe s*(v p*l p))/odl s+l p*l p/odl s+2*(a p*u p)-2*(a p*v p)-2*(l p*(u p+ -1*v p))-kap*(u p+ -1*v p)^2-oe s*u p^2+oe s*(v p*v p) := integral_nonneg fun p => by
    --> p : Space
    --> ⊢ 0 p ≤ (a p * a p - 2 * oe s * (a p * v p) + oe s ^ 2 * (v p * v p)) / odl s - 2 * (a p * l p - oe s * (v p * l p)) / odl s + l p * l p / odl s + 2 * (a p * u p) - 2 * (a p * v p) - 2 * (l p * (u p + -1 * v p)) - kap * (u p + -1 * v p) ^ 2 - oe s * u p ^ 2 + oe s * (v p * v p)
    refine (div_nonneg (sq_nonneg (a p-oe s*v p-l p+odl s*(u p-v p))) hd.le).trans (le_of_eq ?_)
    --> ⊢ (a p - oe s * v p - l p + odl s * (u p - v p)) ^ 2 / odl s = …
    rw [show kap = -odl s-oe s by simp [odl]]; field_simp; /-> ⊢ … = a p * (a p - oe s * v p * 2) + oe s ^ 2 * v p ^ 2 - (a p - oe s * v p) * l p * 2 + l p ^ 2 + a p * odl s * u p * 2 - a p * v p * odl s * 2 - l p * odl s * 2 * (u p + -v p) - odl s * (u p + -v p) ^ 2 * (-odl s - oe s) - oe s * odl s * u p ^ 2 + oe s * v p ^ 2 * odl s -/ ring
  revert S; splitI; intro S
  --> ⊢ (oe s * ∫ (a : Space), u a ^ 2) + quad hN (oH s) y ≤ form₁ VG u u
  rw [E1,E2,E3,← L,dt] at Q; /-> Q : quad gK (oF s) y = (((∫ (p : Space), a p * v p) - oe s * ∫ (p : Space), v p * v p) - (((∫ (p : Space), a p * a p) - 2 * oe s * ∫ (p : Space), a p * v p) + oe s ^ 2 * ∫ (p : Space), v p * v p) / odl s + 2 * ((∫ (p : Space), a p * l p) - oe s * ∫ (p : Space), v p * l p) / odl s + 2 * ∫ (p : Space), l p * (u p + -1 * v p)) - (∫ (p : Space), l p * l p) / odl s - ∑ k ∈ range gK, z k * mv gK (o3 s) y k -/ linarith
omit H in
theorem testR {u : Space → ℝ} (hu : Test u) : Test fun p => u (Rf p) := ⟨hu.smooth.comp RI.contDiff,hu.compact.comp_homeomorph RI.toHomeomorph⟩
theorem oneG (O : One.Facts) {u : Space → ℝ} (hu : Test u) : oe 0*(∫ p, u p^2)+(oe 1-oe 0)/4*(∫ p, (u p-u (Rf p))^2)+∑ s ∈ range 2, quad hN (oH s) (fun k => ∫ p, bb s k p*u p) ≤ form₁ VG u u := by
  obtain ⟨v,ev⟩ : ∃ v : Space → ℝ, ∀ p, u (Rf p) = v p := ⟨_,fun _ => rfl⟩
  have ve (p) : v (Rf p) = u p := by rw [← ev,Rf_Rf]
  have hv : Trial v := by simpa only [ev] using (testR hu).trial
  have n : ∫ p, v p^2 = ∫ p, u p^2 := by rw [← intR]; /-> ⊢ ∫ (x : Space), v (Rf x) ^ 2 = ∫ (p : Space), u p ^ 2 -/ simp only [ve]
  have f : form₁ VG v v = form₁ VG u u := by
    rw [form₁_self (by fun_prop) hv,form₁_self (by fun_prop) hu.trial,← intR fun p => VG p*v p^2,← intR (gradSq u)]
    --> ⊢ (∫ (x : Space), gradSq v x) / 2 + ∫ (x : Space), VG (Rf x) * v (Rf x) ^ 2 = (∫ (x : Space), gradSq u (Rf x)) / 2 + ∫ (x : Space), VG x * u x ^ 2
    have := (similarity₁ RI 0 one_pos u).2.2
    --> this : ∀ (y : Space), gradSq (fun y => u (1 • RI y + 0)) y = 1 ^ 2 * gradSq u (1 • RI y + 0)
    simp only [one_smul,add_zero,one_pow,one_mul,show ∀ p, RI p = Rf p from fun _ => rfl,ev] at this
    --> this : ∀ (y : Space), gradSq (fun y => v y) y = gradSq u (Rf y)
    simp only [ve,VG_R H,← this]
  have e (c : ℝ) : ∫ p, (u p+c*v p)^2 = (∫ p, u p^2)+2*c*(∫ p, u p*v p)+c^2*∫ p, u p^2 := by
    rw [ic (g := fun p => u p^2+2*c*(u p*v p)+c^2*v p^2) fun _ => by ring]; splitI; /-> ⊢ ((∫ (a : Space), u a ^ 2) + 2 * c * ∫ (a : Space), u a * v a) + c ^ 2 * ∫ (a : Space), v a ^ 2 = ((∫ (a : Space), u a ^ 2) + 2 * c * ∫ (a : Space), u a * v a) + c ^ 2 * ∫ (a : Space), u a ^ 2 -/ rw [n]
  have K (s) (h : s < 2) := goer H O h (u := fun p => u p+sgn s*v p) (by fun_prop) fun p => by
    --> s : ℕ;  h : s < 2;  p : Space  ⊢ u (Rf p) + sgn s * v (Rf p) = sgn s * (u p + sgn s * v p)
    rw [ev,ve]; /-> ⊢ v p + sgn s * u p = sgn s * (u p + sgn s * v p) -/ linear_combination (-v p)*sgn_sq s
  --> K : ∀ s < 2, ((oe s * ∫ (p : Space), (u p + sgn s * v p) ^ 2) + quad hN (oH s) fun k => ∫ (p : Space), bb s k p * (u p + sgn s * v p)) ≤ form₁ VG (fun p => u p + sgn s * v p) fun p => u p + sgn s * v p
  have q (s) : quad hN (oH s) (fun k => ∫ p, bb s k p*(u p+sgn s*v p)) = 4*quad hN (oH s) (fun k => ∫ p, bb s k p*u p) := by
    simp only [icm (f := bb s _),par_int2 (bb_r s _) (bb_R s _) hu.rapid hv.rapid ev,quad,mul_sum]; /-> ⊢ ∑ x ∈ range hN, ∑ x_1 ∈ range hN, (2 * ∫ (p : Space), u p * bb s x p) * oH s x x_1 * (2 * ∫ (p : Space), u p * bb s x_1 p) = ∑ x ∈ range hN, ∑ i ∈ range hN, 4 * ((∫ (p : Space), u p * bb s x p) * oH s x i * ∫ (p : Space), u p * bb s i p) -/ exact sc fun _ => sc fun _ => by ring
  simp only [q,e,form_exp (V := VG) (by fun_prop) hu.trial hv,f] at K
  --> K : ∀ s < 2, (oe s * (((∫ (p : Space), u p ^ 2) + 2 * sgn s * ∫ (p : Space), u p * v p) + sgn s ^ 2 * ∫ (p : Space), u p ^ 2) + 4 * quad hN (oH s) fun k => ∫ (p : Space), bb s k p * u p) ≤ form₁ VG u u + 2 * sgn s * form₁ VG v u + sgn s ^ 2 * form₁ VG u u
  have K0 := K 0 (by omega); have K1 := K 1 (by omega); have e1 := e (-1)
  --> K0 : (oe 0 * (((∫ (p : Space), u p ^ 2) + 2 * sgn 0 * ∫ (p : Space), u p * v p) + sgn 0 ^ 2 * ∫ (p : Space), u p ^ 2) + 4 * quad hN (oH 0) fun k => ∫ (p : Space), bb 0 k p * u p) ≤ form₁ VG u u + 2 * sgn 0 * form₁ VG v u + sgn 0 ^ 2 * form₁ VG u u
  --> K1 : (oe 1 * (((∫ (p : Space), u p ^ 2) + 2 * sgn 1 * ∫ (p : Space), u p * v p) + sgn 1 ^ 2 * ∫ (p : Space), u p ^ 2) + 4 * quad hN (oH 1) fun k => ∫ (p : Space), bb 1 k p * u p) ≤ form₁ VG u u + 2 * sgn 1 * form₁ VG v u + sgn 1 ^ 2 * form₁ VG u u
  --> e1 : ∫ (p : Space), (u p + -1 * v p) ^ 2 = ((∫ (p : Space), u p ^ 2) + 2 * -1 * ∫ (p : Space), u p * v p) + (-1) ^ 2 * ∫ (p : Space), u p ^ 2
  simp only [neg_one_mul,← sub_eq_add_neg] at e1
  --> e1 : ∫ (p : Space), (u p - v p) ^ 2 = …
  simp only [sgn,if_true,one_ne_zero,if_false] at K0 K1
  --> K0 : (oe 0 * (((∫ (p : Space), u p ^ 2) + 2 * 1 * ∫ (p : Space), u p * v p) + 1 ^ 2 * ∫ (p : Space), u p ^ 2) + …) ≤ form₁ VG u u + 2 * 1 * form₁ VG v u + 1 ^ 2 * form₁ VG u u
  --> K1 : (oe 1 * (((∫ (p : Space), u p ^ 2) + 2 * -1 * ∫ (p : Space), u p * v p) + (-1) ^ 2 * ∫ (p : Space), u p ^ 2) + …) ≤ form₁ VG u u + 2 * -1 * form₁ VG v u + (-1) ^ 2 * form₁ VG u u
  simp only [ev,e1,sum_range_succ,sum_range_zero]; /-> ⊢ (oe 0 * ∫ (p : Space), u p ^ 2) + (oe 1 - oe 0) / 4 * (((∫ (p : Space), u p ^ 2) + 2 * -1 * ∫ (p : Space), u p * v p) + (-1) ^ 2 * ∫ (p : Space), u p ^ 2) + ((0 + quad hN (oH 0) fun k => ∫ (p : Space), bb 0 k p * u p) + quad hN (oH 1) fun k => ∫ (p : Space), bb 1 k p * u p) ≤ form₁ VG u u -/ linarith
end W
end
end

-- Module Rad
def Rad.Facts : Prop :=
  (((0 : ℝ) < (Numerics.«tau»)) ∧ ((((Numerics.«tau») + ((8 : ℝ) * (∑ «a» ∈ Finset.range (3 : ℕ), (Numerics.«hep» «a»)))) ≤ (1 : ℝ)) ∧ ((Numerics.«oe» (0 : ℕ)) ≤ (Numerics.«oe» (1 : ℕ))))) ∧
  (∀ «l» : ℕ, «l» < (Numerics.«wN») → (((Numerics.«wn» «l») < (5 : ℕ)) ∧ ((((3 : ℕ) … (the rest restates the numerics in Lean)
section
noncomputable section
namespace W
open QM Finset Numerics Real
def Vp (x : Space) := 1/‖x‖+Numerics.eta-qK ‖x‖
theorem sum_comm_cycle' {s : Finset ℕ} (F : Fin 7 → Fin 7 → ℕ → ℝ) : ∑ i, ∑ j ∈ Iio i, ∑ k ∈ s, F i j k = ∑ k ∈ s, ∑ i, ∑ j ∈ Iio i, F i j k := (sc fun _ => sum_comm).trans sum_comm
theorem Vp_w {n} (i j : Fin n) : Weight fun x : Config n => Vp (x i-x j) := by
  have : Slow fun x : Config n => qK ‖x i-x j‖ := by
    simp only [qK,← neg_mul]; refine Slow.sum _ fun k _ => (Slow.const _).mul ⟨by fun_prop,1,0,fun x => ?_⟩
    --> k : ℕ;  x✝ : k ∈ range 2;  x : Config n
    --> ⊢ |rexp (-rexp (klb k) * ‖x i - x j‖ ^ 2)| ≤ 1 * (1 + ‖x‖) ^ 0
    simp; /-> ⊢ 0 ≤ rexp (klb k) * ‖x i - x j‖ ^ 2 -/ positivity
  unfold Vp; /-> ⊢ Weight fun x => 1 / ‖x i - x j‖ + eta - qK ‖x i - x j‖ -/ exact Weight.sub (by fun_prop) this.weight
def Upo (b : ℕ) (p : Space) := ∑ l ∈ range wN, (if wn l = b then tau*wco l else 0)*(gg (wown l)).f p
@[fun_prop] theorem Up_r (b) : Rapid (Upo b) := by unfold Upo; /-> ⊢ Rapid fun p => ∑ l ∈ range wN, (if wn l = b then tau * wco l else 0) * (gg (wown l)).f p -/ fun_prop
def vU (p : Space) := vn p+∑ k ∈ range 2, Upo (3+k) p
@[fun_prop] theorem vU_w : Weight vU := by unfold vU; /-> ⊢ Weight fun p => vn p + ∑ k ∈ range 2, Upo (3 + k) p -/ fun_prop
def RS (S : Finset (Fin 7)) (x : Config 7) : Config 7 := fun i => if i ∈ S then Rf (x i) else x i
def RE (S : Finset (Fin 7)) : Config 7 ≃L[ℝ] Config 7 := .piCongrRight fun i => if i ∈ S then RI.toContinuousLinearEquiv else .refl _ _
theorem RE_eq (S) : RS S = RE S := by funext x i; by_cases h : i ∈ S <;> simp [RS,RE,h]; /-> x : Config 7;  i : Fin 7;  h : i ∈ S  ⊢ Rf (x i) = RI (x i) -/ rfl
theorem RS_t {ψ : Config 7 → ℝ} (h : Test ψ) (S) : Test fun x => ψ (RS S x) := by
  rw [RE_eq]; /-> ⊢ Test fun x => ψ ((RE S) x) -/ exact ⟨h.smooth.comp (RE S).contDiff,h.compact.comp_homeomorph (RE S).toHomeomorph⟩
theorem RS_i (S) (f : Config 7 → ℝ) : ∫ x, f (RS S x) = ∫ x, f x := by
  refine MeasurePreserving.integral_comp (volume_preserving_pi (f := fun i y => if i ∈ S then Rf y else y) fun i => ?_) (by change MeasurableEmbedding (RS S); rw [RE_eq]; exact (RE S).toHomeomorph.measurableEmbedding) f
  --> i : Fin 7  ⊢ MeasurePreserving (fun y => if i ∈ S then Rf y else y) volume volume
  split_ifs; /-> h✝ : i ∈ S  ⊢ MeasurePreserving (fun y => Rf y) volume volume -/ exacts [RI.measurePreserving,.id _]
theorem odd_sum {ψ : Config 7 → ℝ} (h : Test ψ) (S) : ∫ x, (ψ x-ψ (RS S x))^2 ≤ ∑ i ∈ S, ∫ x, (ψ x-ψ (RS {i} x))^2 := by
  induction S using Finset.induction with
  --> ⊢ ∫ (x : Config 7), (ψ x - ψ (RS ∅ x)) ^ 2 ≤ ∑ i ∈ ∅, ∫ (x : Config 7), (ψ x - ψ (RS {i} x)) ^ 2
  | empty => unfold RS; /-> ⊢ ∫ (x : Config 7), (ψ x - ψ fun i => if i ∈ ∅ then Rf (x i) else x i) ^ 2 ≤ ∑ i ∈ ∅, ∫ (x : Config 7), (ψ x - ψ fun i_1 => if i_1 ∈ {i} then Rf (x i_1) else x i_1) ^ 2 -/ simp
  | insert i S n ih =>
    --> i : Fin 7;  n : i ∉ S
    --> ih : ∫ (x : Config 7), (ψ x - ψ (RS S x)) ^ 2 ≤ ∑ i ∈ S, ∫ (x : Config 7), (ψ x - ψ (RS {i} x)) ^ 2
    --> ⊢ ∫ (x : Config 7), (ψ x - ψ (RS (insert i S) x)) ^ 2 ≤ ∑ i ∈ insert i S, …
    have k (a b c d : Config 7 → ℝ) (_ : Test a) (_ : Test b) (_ : Test c) (_ : Test d) : 0 ≤ (∫ x, (a x-b x)^2)+(∫ x, (c x-d x)^2)+(∫ x, (a x-c x)^2)+(∫ x, (b x-d x)^2)-(∫ x, (a x-d x)^2)-∫ x, (b x-c x)^2 := by
      have : 0 ≤ ∫ x, (a x-b x)^2+(c x-d x)^2+(a x-c x)^2+(b x-d x)^2-(a x-d x)^2-(b x-c x)^2 := integral_nonneg fun x => (sq_nonneg (a x-b x-c x+d x)).trans (le_of_eq (by ring))
      revert this; splitI; exact id
    have := k _ _ _ _ h (RS_t h {i}) (RS_t h S) (RS_t h (insert i S))
    --> this : 0 ≤ (((((∫ (x : Config 7), (ψ x - ψ (RS {i} x)) ^ 2) + ∫ (x : Config 7), (ψ (RS S x) - ψ (RS (insert i S) x)) ^ 2) + ∫ (x : Config 7), (ψ x - ψ (RS S x)) ^ 2) + ∫ (x : Config 7), (ψ (RS {i} x) - ψ (RS (insert i S) x)) ^ 2) - ∫ (x : Config 7), (ψ x - ψ (RS (insert i S) x)) ^ 2) - ∫ (x : Config 7), (ψ (RS {i} x) - ψ (RS S x)) ^ 2
    have e (A B C) (q : ∀ x, RS B (RS A x) = RS C x) : ∫ x, (ψ (RS A x)-ψ (RS C x))^2 = ∫ x, (ψ x-ψ (RS B x))^2 := by
      symm; rw [← RS_i A]; /-> ⊢ ∫ (x : Config 7), (ψ (RS A x) - ψ (RS B (RS A x))) ^ 2 = ∫ (x : Config 7), (ψ (RS A x) - ψ (RS C x)) ^ 2 -/ simp only [q]
    rw [e S {i},e {i} S (insert i S),e {i} (insert i S) S] at this
    --> this : 0 ≤ ((((… + ∫ (x : Config 7), (ψ x - ψ (RS {i} x)) ^ 2) + …) + ∫ (x : Config 7), (ψ x - ψ (RS S x)) ^ 2) - …) - ∫ (x : Config 7), (ψ x - ψ (RS (insert i S) x)) ^ 2
    · rw [sum_insert n]; /-> ⊢ … ≤ (∫ (x : Config 7), (ψ x - ψ (RS {i} x)) ^ 2) + ∑ x ∈ S, ∫ (x_1 : Config 7), (ψ x_1 - ψ (RS {x} x_1)) ^ 2 -/ linarith
    --> this : 0 ≤ ((((… + ∫ (x : Config 7), (ψ x - ψ (RS {i} x)) ^ 2) + …) + ∫ (x : Config 7), (ψ x - ψ (RS S x)) ^ 2) - …) - …
    --> ⊢ ∀ (x : Config 7), RS (insert i S) (RS {i} x) = RS S x
    all_goals intro x; funext j; by_cases q : j = i <;> simp [RS,q,n]
variable (R : Rad.Facts)
include R
theorem SV {x : Space} (hx : x ≠ 0) : 0 < SK x ∧ 1 ≤ SK x*Vp x := by
  have hr := norm_pos_iff.2 hx
  --> hr : 0 < ‖x‖
  unfold SK Vp; generalize ‖x‖ = r at *
  --> r : ℝ;  hr : 0 < r
  --> ⊢ 0 < s0 + ∑ k ∈ range sN, sco k * rexp (-sa k * r ^ 2) ∧ 1 ≤ (s0 + ∑ k ∈ range sN, sco k * rexp (-sa k * r ^ 2)) * (1 / r + eta - qK r)
  have k {s v S V : ℝ} (h : qok s v = 1) (a : s ≤ S) (b : v ≤ V) : 0 < S ∧ 1 ≤ S*V := by
    have h : 0 < s ∧ 1 ≤ s*v := by by_contra n; rw [qok,if_neg (by simpa using n)] at h; /-> h : 0 = 1;  n : ¬(0 < s ∧ 1 ≤ s * v)  ⊢ False -/ omega
    have : 0 < v := by nlinarith
    constructor <;> nlinarith
  have p (i) : 0 ≤ qx i := div_nonneg (sub_nonneg.2 (one_le_exp (by positivity))) (by norm_num)
  have m {i} (h : qx i ≤ r) : qK r ≤ qK (qx i) := sl fun k hk => by have := R.2.2.2.1 k hk; have := p i; /-> i : ℕ;  h : qx i ≤ r;  k : ℕ;  hk : k < 2;  this✝ : 0 < kco k;  this : 0 ≤ qx i  ⊢ kco k * rexp (-(rexp (klb k) * r ^ 2)) ≤ kco k * rexp (-(rexp (klb k) * qx i ^ 2)) -/ gcongr
  have sp (k) : 0 ≤ sa k := exp_nonneg _
  rcases lt_or_ge r (qx qN) with h | h
  --> h : r < qx qN
  · obtain ⟨i,hi,t,ht,e,a,b⟩ := cell qx qN (r := r) (by simp [qx,hr.le]) h
    --> i : ℕ;  hi : i < qN;  t : ℝ;  ht : t ∈ Set.Icc 0 1;  e : r = ip t (qx i) (qx (i + 1));  a : qx i ≤ r
    --> b : r ≤ qx (i + 1)
    refine k (R.2.2.2.2.1 i hi) ((ip_c t _).ge.trans ((ip_le ht (min_le_left _ _) (min_le_right _ _)).trans ?_)) (by linarith [m a,one_div_le_one_div_of_le hr b])
    --> ⊢ ip t (qS (qx i) (qx (i + 1))) (qS (qx (i + 1)) (qx i)) ≤ s0 + ∑ k ∈ range sN, sco k * rexp (-sa k * r ^ 2)
    have := sl (n := sN) fun k _ => glow_le (sp k) ht (sco k) (qx i) (qx (i+1))
    --> this : ∑ i_1 ∈ range sN, ip t (glow (sco i_1) (sa i_1) (qx i) (qx (i + 1))) (glow (sco i_1) (sa i_1) (qx (i + 1)) (qx i)) ≤ ∑ i_1 ∈ range sN, sco i_1 * rexp (-sa i_1 * ip t (qx i) (qx (i + 1)) ^ 2)
    rw [ip_sum,← e] at this; simp only [ip,qS] at this ⊢; /-> this : (1 - t) * ∑ i_1 ∈ range sN, glow (sco i_1) (sa i_1) (qx i) (qx (i + 1)) + t * ∑ i_1 ∈ range sN, glow (sco i_1) (sa i_1) (qx (i + 1)) (qx i) ≤ ∑ i ∈ range sN, sco i * rexp (-sa i * r ^ 2)  ⊢ (1 - t) * (s0 + ∑ k ∈ range sN, glow (sco k) (sa k) (qx i) (qx (i + 1))) + t * (s0 + ∑ k ∈ range sN, glow (sco k) (sa k) (qx (i + 1)) (qx i)) ≤ … -/ linarith
  --> h : qx qN ≤ r
  · refine k R.2.2.2.2.2.1 ?_ (by linarith [m h,one_div_pos.2 hr])
    --> ⊢ s0 - ∑ k ∈ range sN, |sco k| * rexp (-(sa k * qx qN ^ 2)) ≤ s0 + ∑ k ∈ range sN, sco k * rexp (-sa k * r ^ 2)
    rw [sub_eq_add_neg,← sum_neg_distrib]; gcongr with k
    --> k : ℕ;  a✝ : k ∈ range sN  ⊢ -(|sco k| * rexp (-(sa k * qx qN ^ 2))) ≤ sco k * rexp (-sa k * r ^ 2)
    refine (neg_le_neg ?_).trans (neg_abs_le _)
    --> ⊢ |sco k * rexp (-sa k * r ^ 2)| ≤ |sco k| * rexp (-(sa k * qx qN ^ 2))
    rw [abs_mul,abs_exp,neg_mul]; have := p qN; have := sp k; /-> this✝ : 0 ≤ qx qN;  this : 0 ≤ sa k  ⊢ |sco k| * rexp (-(sa k * r ^ 2)) ≤ |sco k| * rexp (-(sa k * qx qN ^ 2)) -/ gcongr
theorem nuc_le {a} (ha : a < 3) {p : Space} (hp : p ≠ nP a) : nZ a/‖p-nP a‖ ≤ hco a+hep a*(1/‖p-nP a‖^2)-Upo a p := by
  have hr := norm_pos_iff.2 (sub_ne_zero.2 hp)
  --> hr : 0 < ‖p - nP a‖
  have Z : 0 < nZ a := by unfold nZ; /-> ⊢ 0 < if a = 0 then 5 else if a = 1 then 1 else 2 -/ split_ifs <;> norm_num
  have w {l} (hl : l < wN) (e : wn l = a) := (R.2.1 l hl).2.1.resolve_left (by omega)
  --> w : ∀ {l : ℕ}, l < wN → wn l = a → gnuc (wown l) = wn l ∧ wco l ≤ 0
  have u : Upo a p ≤ 0 := sum_nonpos fun l hl => mul_nonpos_of_nonpos_of_nonneg (by split_ifs with e; exacts [mul_nonpos_of_nonneg_of_nonpos R.1.1.le (w (mem_range.1 hl) e).2,le_rfl]) (exp_nonneg _)
  have e : -Upo a p = ∑ l ∈ range wN, if wn l = a then -(tau*wco l)*exp (-ga (wown l)*‖p-nP a‖^2) else 0 := by
    rw [Upo,← sum_neg_distrib]; refine sr fun l hl => ?_
    --> l : ℕ;  hl : l < wN  ⊢ -((if wn l = a then tau * wco l else 0) * (gg (wown l)).f p) = …
    split_ifs with e; simp [G.f,G.c,gg,gx,(w hl e).1,e,ha,nP]; /-> e : ¬wn l = a  ⊢ -(0 * (gg (wown l)).f p) = 0 -/ simp
  generalize ‖p-nP a‖ = r at *
  --> r : ℝ;  hr : 0 < r
  --> e : -Upo a p = ∑ l ∈ range wN, if wn l = a then -(tau * wco l) * rexp (-ga (wown l) * r ^ 2) else 0
  --> ⊢ nZ a / r ≤ hco a + hep a * (1 / r ^ 2) - Upo a p
  obtain ⟨h1,h2,h3,h4⟩ := R.2.2.1 a ha
  --> h1 : 0 < hep a;  h2 : 0 < hco a;  h3 : nZ a / rx a rN ≤ hco a
  --> h4 : ∀ i < rN, nZ a / rx a i ≤ rF a (rx a i) (rx a (i + 1)) (rx a i) ∧ nZ a / rx a (i + 1) ≤ rF a (rx a (i + 1)) (rx a i) (rx a i)
  have P (i) : 0 < rx a i := by unfold rx; /-> ⊢ 0 < hep a / nZ a * rexp (↑i / 2000) -/ positivity
  rcases lt_or_ge r (rx a 0) with h | h
  --> h : r < rx a 0
  · have : nZ a/r ≤ hep a*(1/r^2) := by simp [rx] at h; field_simp at h ⊢; /-> h : r * nZ a < hep a  ⊢ r * nZ a ≤ hep a -/ linarith
    linarith
  --> h : rx a 0 ≤ r
  rcases le_or_gt (rx a rN) r with k | k
  --> k : rx a rN ≤ r
  · have := div_le_div_of_nonneg_left Z.le (P _) k; have : 0 ≤ hep a*(1/r^2) := by positivity
    linarith
  --> k : r < rx a rN
  obtain ⟨i,hi,t,ht,q,-⟩ := cell _ _ h k
  --> i : ℕ;  hi : i < rN;  t : ℝ;  ht : t ∈ Set.Icc 0 1;  q : r = ip t (rx a i) (rx a (i + 1))
  have A := ip_le ht (h4 i hi).1 (h4 i hi).2
  --> A : ip t (nZ a / rx a i) (nZ a / rx a (i + 1)) ≤ ip t (rF a (rx a i) (rx a (i + 1)) (rx a i)) (rF a (rx a (i + 1)) (rx a i) (rx a i))
  have p1 := P i; have p2 := P (i+1)
  --> p1 : 0 < rx a i;  p2 : 0 < rx a (i + 1)
  generalize rx a i = x at *; generalize rx a (i+1) = y at *
  --> x : ℝ;  p1 : 0 < x;  y : ℝ;  p2 : 0 < y;  q : r = ip t x y
  --> A : ip t (nZ a / x) (nZ a / y) ≤ ip t (rF a x y x) (rF a y x x)
  have B : ip t (∑ l ∈ range wN, if wn l = a then glow (-(tau*wco l)) (ga (wown l)) x y else 0) (∑ l ∈ range wN, if wn l = a then glow (-(tau*wco l)) (ga (wown l)) y x else 0) ≤ -Upo a p := by
    rw [← ip_sum,e,q]; refine sl fun l _ => ?_
    --> l : ℕ;  x✝ : l < wN
    --> ⊢ ip t (if wn l = a then … else 0) (if wn l = a then … else 0) ≤ if wn l = a then -(tau * wco l) * rexp (-ga (wown l) * ip t x y ^ 2) else 0
    split_ifs; exact glow_le (exp_nonneg _) ht _ _ _; /-> h✝ : ¬wn l = a  ⊢ ip t 0 0 ≤ 0 -/ simp
  have C : nZ a/r ≤ ip t (nZ a/x) (nZ a/y) := by
    unfold ip at q ⊢; field_simp; rw [q]; /-> q : r = (1 - t) * x + t * y  ⊢ x * y ≤ ((1 - t) * x + t * y) * ((1 - t) * y + t * x) -/ nlinarith [mul_nonneg (sq_nonneg (x-y)) (mul_nonneg ht.1 (sub_nonneg.2 ht.2))]
  have D : hep a*(3*x-2*ip t x y)/x^3 ≤ hep a*(1/r^2) := by
    rw [← q]; field_simp; /-> ⊢ r ^ 2 * (3 * x - 2 * r) ≤ x ^ 3 -/ nlinarith [mul_nonneg (sq_nonneg (x-r)) (by positivity : 0 ≤ x+2*r)]
  simp only [ip,rF,Nat.cast_zero] at A B C D; linear_combination A+B+C+D
theorem ons (x : Config 7) : ∑ i, ∑ k ∈ range 2, Upo (3+k) (x i)-oCo ≤ ∑ i, ∑ j ∈ Iio i, qK ‖x i-x j‖ := by
  simp only [qK,oCo]; rw [sum_comm,sum_comm_cycle',← sum_sub_distrib]; refine sl fun k hk => ?_
  --> k : ℕ;  hk : k < 2
  --> ⊢ ∑ x_1, Upo (3 + k) (x x_1) - (7 * kco k / 2 + (∑ l ∈ range wN, ∑ m ∈ range wN, oq k l * (kco k * rexp (-(rexp (klb k) * dd (gx (wown l) 0 - gx (wown m) 0) (gx (wown l) 1 - gx (wown m) 1) (gx (wown l) 2 - gx (wown m) 2)))) * oq k m) / 2) ≤ ∑ i, ∑ j < i, kco k * rexp (-(rexp (klb k) * ‖x i - x j‖ ^ 2))
  have p := R.2.2.2.1 k hk
  --> p : 0 < kco k
  have := ((posKernel_gaussian (exp_nonneg (klb k))).const_mul p.le).onsager x (range wN) (oq k) fun l => (gg (wown l)).c
  --> this : ∑ i, (∑ a ∈ range wN, oq k a * (kco k * rexp (-rexp (klb k) * ‖x i - (gg (wown a)).c‖ ^ 2)) - kco k * rexp (-rexp (klb k) * ‖x i - x i‖ ^ 2) / 2) - (∑ a ∈ range wN, ∑ b ∈ range wN, oq k a * (kco k * rexp (-rexp (klb k) * ‖(gg (wown a)).c - (gg (wown b)).c‖ ^ 2)) * oq k b) / 2 ≤ ∑ i, ∑ j < i, kco k * rexp (-rexp (klb k) * ‖x i - x j‖ ^ 2)
  have e (y) : ∑ l ∈ range wN, oq k l*(kco k*exp (-exp (klb k)*‖y-(gg (wown l)).c‖^2)) = Upo (3+k) y := sr fun l hl => by
    --> y : Space;  l : ℕ;  hl : l < wN
    --> ⊢ oq k l * (kco k * rexp (-rexp (klb k) * ‖y - (gg (wown l)).c‖ ^ 2)) = (if wn l = 3 + k then tau * wco l else 0) * (gg (wown l)).f y
    unfold oq; split_ifs with h; swap; /-> h : ¬wn l = 3 + k  ⊢ 0 * (kco k * rexp (-rexp (klb k) * ‖y - (gg (wown l)).c‖ ^ 2)) = 0 * (gg (wown l)).f y -/ simp
    --> h : wn l = 3 + k  ⊢ tau * wco l / kco k * … = tau * wco l * (gg (wown l)).f y
    have := (R.2.1 l hl).2.2.resolve_left (by omega)
    --> this : gla (wown l) = klb (wn l - 3)
    rw [G.f,show (gg (wown l)).a = exp (klb k) by simp [gg,ga,this,h]]; /-> ⊢ … = tau * wco l * rexp (-rexp (klb k) * ‖y - (gg (wown l)).c‖ ^ 2) -/ field_simp
  simp only [e] at this; simp only [G.dc] at this
  --> this : ∑ x_1, (Upo (3 + k) (x x_1) - kco k * rexp (-rexp (klb k) * ‖x x_1 - x x_1‖ ^ 2) / 2) - (∑ x ∈ range wN, ∑ x_1 ∈ range wN, oq k x * (kco k * rexp (-rexp (klb k) * (gg (wown x)).d (gg (wown x_1)))) * oq k x_1) / 2 ≤ …
  simp [G.d,gg] at this; /-> this : ∑ x_1, Upo (3 + k) (x x_1) ≤ ∑ x_1, ∑ x_2 < x_1, kco k * rexp (-(rexp (klb k) * ‖x x_1 - x x_2‖ ^ 2)) + (∑ x ∈ range wN, ∑ x_1 ∈ range wN, oq k x * (kco k * rexp (-(rexp (klb k) * dd (gx (wown x) 0 - gx (wown x_1) 0) (gx (wown x) 1 - gx (wown x_1) 1) (gx (wown x) 2 - gx (wown x_1) 2)))) * oq k x_1) / 2 + 7 * (kco k / 2) -/ linarith
variable (C : Cov.Facts) (O : One.Facts) (L : OrbL.Facts)
include C O L
theorem oneB {u : Space → ℝ} (hu : Test u) : (tau*oe 0-∑ a ∈ range 3, hco a)*(∫ p, u p^2)+tau*(oe 1-oe 0)/4*(∫ p, (u p-u (Rf p))^2)+∑ i ∈ range l_N, ∑ j ∈ range l_N, Hf i j*((∫ p, (l_G i).f p*u p)*∫ p, (l_G j).f p*u p) ≤ (∫ p, 1*gradSq u p)/2+∫ p, vU p*u p^2 := by
  let y := fun i => ∫ p, (l_G i).f p*u p
  have e (s) {k} (hk : k < hN) : ∫ p, bb s k p*u p = mv l_N (oE s) y k := by
    obtain ⟨a,b⟩ := R.2.2.2.2.2.2.1 k hk
    --> a : k < l_N;  b : gla k = l_la k ∧ gx k 0 = l_x k 0 ∧ gx k 1 = l_x k 1 ∧ gx k 2 = l_x k 2
    have : gg k = l_G k := by ext <;> simp [gg,l_G,ga,l_a,b]
    simp only [bb,add_mul,mul_assoc,this,← l_GR L a]; splitI
    --> ⊢ (∫ (a : Space), (l_G k).f a * u a) + sgn s * ∫ (a : Space), (l_G (l_m k)).f a * u a = mv l_N (oE s) y k
    simp [mv,oE,add_mul,sum_add_distrib,kd_eq,a,(L.1 k a).1,y]
  have q (s) : quad hN (oH s) (fun k => ∫ p, bb s k p*u p) = quad l_N (fun i j => ∑ k ∈ range hN, oE s k i*oHE s k j) y := by
    rw [← dt_mv,quad_dt]; /-> ⊢ dt hN (fun k => ∫ (p : Space), bb s k p * u p) (mv hN (oH s) …) = dt hN (mv l_N (oE s) y) (mv l_N (oHE s) y) -/ refine sr fun k hk => congrArg₂ _ (e s hk) (Eq.trans (sr fun l hl => congrArg _ (e s hl)) (mv_mv hN l_N (oH s) (oE s) y k))
  have A := mul_le_mul_of_nonneg_left (oneG C O hu) R.1.1.le
  --> A : tau * (((oe 0 * ∫ (p : Space), u p ^ 2) + (oe 1 - oe 0) / 4 * ∫ (p : Space), (u p - u (Rf p)) ^ 2) + ∑ s ∈ range 2, quad hN (oH s) fun k => ∫ (p : Space), bb s k p * u p) ≤ tau * form₁ VG u u
  simp only [q,← quad_sum] at A
  --> A : tau * (… + quad l_N (fun i j => ∑ a ∈ range 2, ∑ k ∈ range hN, oE a k i * oHE a k j) y) ≤ tau * form₁ VG u u
  rw [mul_add,← quad_mul,form₁_self (by fun_prop) hu.trial,show quad _ _ y = ∑ i ∈ range l_N, ∑ j ∈ range l_N, Hf i j*(y i*y j) from sc fun _ => sc fun _ => by unfold Hf; ring] at A
  --> A : tau * … + ∑ i ∈ range l_N, ∑ j ∈ range l_N, Hf i j * (y i * y j) ≤ tau * ((∫ (x : Space), gradSq u x) / 2 + ∫ (x : Space), VG x * u x ^ 2)
  have B : ∫ p, tau*VG p*u p^2 ≤ ∫ p, (vU p+∑ a ∈ range 3, (hco a+hep a*(1/‖p-nP a‖^2)))*u p^2 := by
    refine integral_mono_ae (by fun_prop) (by fun_prop) ?_
    --> ⊢ (fun p => tau * VG p * u p ^ 2) ≤ᵐ[volume] fun p => …
    filter_upwards [ae_all_iff.2 fun a => volume.ae_ne (nP a)] with p hp
    --> p : Space;  hp : ∀ (i : ℕ), p ≠ nP i
    --> ⊢ tau * VG p * u p ^ 2 ≤ (vU p + ∑ a ∈ range 3, (hco a + hep a * (1 / ‖p - nP a‖ ^ 2))) * u p ^ 2
    have s : tau*VG p = ∑ b ∈ range (3+2), Upo b p := by
      simp only [Upo,VG,lc,mul_sum]; rw [sum_comm]; /-> ⊢ ∑ i ∈ range wN, tau * (wco i * (gg (wown i)).f p) = ∑ y ∈ range wN, ∑ x ∈ range (3 + 2), (if wn y = x then tau * wco y else 0) * (gg (wown y)).f p -/ exact sr fun l hl => by simp [(R.2.1 l hl).1,mul_assoc]
    have := sl fun a ha => nuc_le R ha (hp a)
    --> this : ∑ i ∈ range 3, nZ i / ‖p - nP i‖ ≤ ∑ i ∈ range 3, (hco i + hep i * (1 / ‖p - nP i‖ ^ 2) - Upo i p)
    rw [sum_sub_distrib] at this; rw [s,sum_range_add,vU,vn]; gcongr ?_*_; /-> this : ∑ i ∈ range 3, nZ i / ‖p - nP i‖ ≤ ∑ x ∈ range 3, (hco x + hep x * (1 / ‖p - nP x‖ ^ 2)) - ∑ x ∈ range 3, Upo x p  ⊢ ∑ x ∈ range 3, Upo x p + ∑ x ∈ range 2, Upo (3 + x) p ≤ -∑ a ∈ range 3, nZ a / ‖p - nP a‖ + ∑ k ∈ range 2, Upo (3 + k) p + … -/ linarith
  revert B; simp only [add_mul,sum_mul,mul_assoc,one_mul]; splitI; intro B
  --> B : tau * ∫ (a : Space), VG a * u a ^ 2 ≤ (∫ (a : Space), vU a * u a ^ 2) + ∑ x ∈ range 3, ((hco x * ∫ (a : Space), u a ^ 2) + hep x * ∫ (a : Space), 1 / ‖a - nP x‖ ^ 2 * u a ^ 2)
  --> ⊢ … ≤ (∫ (p : Space), gradSq u p) / 2 + ∫ (a : Space), vU a * u a ^ 2
  have D := sl fun a ha => mul_le_mul_of_nonneg_left (hardy hu (nP a)) (R.2.2.1 a ha).1.le
  --> D : ∑ i ∈ range 3, hep i * ∫ (x : Space), 1 / ‖x - nP i‖ ^ 2 * u x ^ 2 ≤ ∑ i ∈ range 3, hep i * (4 * ∫ (x : Space), gradSq u x)
  have E := mul_le_mul_of_nonneg_right R.1.2.1 (integral_nonneg (μ := volume) (f := gradSq u) fun p => by unfold gradSq; /-> p : Space  ⊢ 0 p ≤ ∑ k, pd (unit k) u p ^ 2 -/ positivity)
  --> E : (tau + 8 * ∑ a ∈ range 3, hep a) * ∫ (x : Space), gradSq u x ≤ 1 * ∫ (x : Space), gradSq u x
  simp only [sum_add_distrib,← sum_mul,y] at A B D; /-> A : … + ∑ x ∈ range l_N, ∑ x_1 ∈ range l_N, Hf x x_1 * ((∫ (p : Space), (l_G x).f p * u p) * ∫ (p : Space), (l_G x_1).f p * u p) ≤ …;  B : tau * ∫ (a : Space), VG a * u a ^ 2 ≤ (∫ (a : Space), vU a * u a ^ 2) + (((∑ i ∈ range 3, hco i) * ∫ (a : Space), u a ^ 2) + ∑ x ∈ range 3, …);  D : … ≤ (∑ i ∈ range 3, hep i) * (4 * ∫ (x : Space), gradSq u x) -/ linarith
theorem stage1 {ψ : Config 7 → ℝ} (h : states.IsState ψ) : E1+∑ i, ∑ a ∈ range l_N, ∑ b ∈ range l_N, Hf a b*rdm₁ ψ i (l_G a).f (l_G b).f+∑ i, ∑ j ∈ Iio i, ∫ x, Vp (x i-x j)*ψ x^2 ≤ states.energy ψ := by
  have t : Test ψ := ⟨h.1,h.2.1⟩
  have A (i : Fin 7) := by
    have l : (Slice.one i).Lifts ψ (fun u => ∫ p, (u p-u (Rf p))^2) (∫ x, (ψ x-ψ (RS {i} x))^2) := by
      have := (Slice.one i).fubini (G := fun x => (ψ x-ψ (RS {i} x))^2) ((t.sub (RS_t t _)).memLp.integrable_sq)
      --> this : Integrable (fun x => ∫ (y : Space), (ψ ((Slice.one i).put x y) - ψ (RS {i} ((Slice.one i).put x y))) ^ 2) (Slice.one i).rest ∧ ∫ (x : Config 7), ∫ (y : Space), (ψ ((Slice.one i).put x y) - ψ (RS {i} ((Slice.one i).put x y))) ^ 2 ∂(Slice.one i).rest = ∫ (x : Config 7), (ψ x - ψ (RS {i} x)) ^ 2
      have e (x y) : RS {i} ((Slice.one i).put x y) = (Slice.one i).put x (Rf y) := by funext j; /-> j : Fin 7  ⊢ RS {i} ((Slice.one i).put x y) j = (Slice.one i).put x (Rf y) j -/ by_cases q : j = i <;> simp [RS,q]
      simp only [e] at this; /-> this : Integrable (fun x => ∫ (y : Space), (ψ ((Slice.one i).put x y) - ψ ((Slice.one i).put x (Rf y))) ^ 2) (Slice.one i).rest ∧ ∫ (x : Config 7), ∫ (y : Space), (ψ ((Slice.one i).put x y) - ψ ((Slice.one i).put x (Rf y))) ^ 2 ∂(Slice.one i).rest = … -/ exact this
    exact (((((Slice.one i).lifts_sq t.rapid).const_mul _).add (l.const_mul _)).add (Slice.Lifts.sum (range l_N) fun a _ => Slice.Lifts.sum (range l_N) fun b _ => ((Slice.one i).lifts_overlaps t.rapid (l_G a).rapid.weight (l_G b).rapid.weight).const_mul (Hf a b))).le (((lifts_gradSq t i (w := fun _ => 1) (by fun_prop)).div_const 2).add ((Slice.one i).lifts_mean t.rapid vU_w)) fun x => oneB R C O L ((Slice.one i).test t x)
  --> A : ∀ (i : Fin 7), (((tau * oe 0 - ∑ a ∈ range 3, hco a) * ∫ (x : Config 7), ψ x ^ 2) + tau * (oe 1 - oe 0) / 4 * ∫ (x : Config 7), (ψ x - ψ (RS {i} x)) ^ 2) + ∑ a ∈ range l_N, ∑ a_1 ∈ range l_N, Hf a a_1 * (Slice.one i).rdm ψ (l_G a).f (l_G a_1).f ≤ (∫ (x : Config 7), 1 * gradSqOf i ψ x) / 2 + ∫ (x : Config 7), vU ((Slice.one i).get x) * ψ x ^ 2
  have A := sum_le_sum (s := univ) fun i _ => A i
  --> A : ∑ i, (… + …) ≤ ∑ i, (… + …)
  have B := odd_sum t univ
  --> B : ∫ (x : Config 7), (ψ x - ψ (RS univ x)) ^ 2 ≤ ∑ i, ∫ (x : Config 7), (ψ x - ψ (RS {i} x)) ^ 2
  rw [ic (g := fun x => 4*ψ x^2) fun x => by rw [show RS univ x = Rf ∘ x by funext i; simp [RS],show ψ (Rf ∘ x) = _ from h.2.2.1.2.2 x]; ring,integral_const_mul,h.2.2.2] at B
  --> B : 4 * 1 ≤ ∑ i, ∫ (x : Config 7), (ψ x - ψ (RS {i} x)) ^ 2
  have B := mul_le_mul_of_nonneg_left B (mul_nonneg R.1.1.le (sub_nonneg.2 R.1.2.2))
  --> B : tau * (oe 1 - oe 0) * (4 * 1) ≤ tau * (oe 1 - oe 0) * ∑ i, ∫ (x : Config 7), (ψ x - ψ (RS {i} x)) ^ 2
  have w : Weight states.potential := (regular_molecule 7 4 nuclei).weight
  have v := Vp_w (n := 7)
  --> v : ∀ (i j : Fin 7), Weight fun x => Vp (x i - x j)
  have D : ∫ x, (Enn-oCo-21*Numerics.eta+∑ i, vU (x i)+∑ i, ∑ j ∈ Iio i, Vp (x i-x j))*ψ x^2 ≤ ∫ x, states.potential x*ψ x^2 := by
    refine integral_mono (by fun_prop) (by fun_prop) fun x => mul_le_mul_of_nonneg_right ?_ (sq_nonneg _)
    --> x : Config 7
    --> ⊢ Enn - oCo - 21 * eta + ∑ i, vU (x i) + ∑ i, ∑ j < i, Vp (x i - x j) ≤ states.potential x
    have := ons R x
    --> this : ∑ i, ∑ k ∈ range 2, Upo (3 + k) (x i) - oCo ≤ ∑ i, ∑ j < i, qK ‖x i - x j‖
    have c : ∑ i : Fin 7, ∑ j ∈ Iio i, Numerics.eta = 21*Numerics.eta := by simp [Fin.sum_univ_seven]; /-> ⊢ eta + 2 * eta + 3 * eta + 4 * eta + 5 * eta + 6 * eta = 21 * eta -/ ring
    change _ ≤ coulomb nuclei x+nuclearRepulsion nuclei
    --> ⊢ … ≤ coulomb nuclei x + nuclearRepulsion nuclei
    simp only [coulomb,Enn_eq,vU,Vp,← vn_eq,sum_add_distrib,sum_sub_distrib,sum_neg_distrib,c]; /-> ⊢ Enn - oCo - 21 * eta + (-∑ x_1, (List.map (fun n => n.1 / ‖x x_1 - n.2‖) nuclei).sum + ∑ x_1, ∑ k ∈ range 2, Upo (3 + k) (x x_1)) + (∑ x_1, ∑ x_2 < x_1, 1 / ‖x x_1 - x x_2‖ + 21 * eta - ∑ x_1, ∑ x_2 < x_1, qK ‖x x_1 - x x_2‖) ≤ ∑ x_1, ∑ j < x_1, 1 / ‖x x_1 - x j‖ - ∑ x_1, (List.map (fun n => n.1 / ‖x x_1 - n.2‖) nuclei).sum + Enn -/ linarith
  revert D; simp only [add_mul,sum_mul]; splitI; intro D
  --> D : (((Enn - oCo - 21 * eta) * ∫ (a : Config 7), ψ a ^ 2) + ∑ i, ∫ (a : Config 7), vU (a i) * ψ a ^ 2) + ∑ x, ∑ i < x, ∫ (a : Config 7), Vp (a x - a i) * ψ a ^ 2 ≤ …
  rw [energy_eq w t.trial,Numerics.E1]; simp only [show ∀ i, states.mass i = 1 from fun _ => rfl]
  --> ⊢ Enn - oCo - 21 * eta + tau * (6 * oe 0 + oe 1) - 7 * ∑ a ∈ range 3, hco a + … + … ≤ ∑ x, (∫ (x_1 : Config 7), gradSqOf x ψ x_1) / (2 * 1) + ∫ (x : Fin 7 → Space), states.potential x * ψ x ^ 2
  simp [h.2.2.2,sum_add_distrib,← mul_sum] at A D ⊢; /-> A : (7 * (tau * oe 0) - 7 * ∑ a ∈ range 3, hco a + tau * (oe 1 - oe 0) / 4 * ∑ i, …) + ∑ x, ∑ x_1 ∈ range l_N, ∑ x_2 ∈ range l_N, Hf x_1 x_2 * rdm₁ ψ x (l_G x_1).f (l_G x_2).f ≤ ∑ x, (∫ (x_1 : Config 7), gradSqOf x ψ x_1) / 2 + ∑ x, ∫ (x_1 : Config 7), vU (x_1 x) * ψ x_1 ^ 2;  D : (Enn - oCo - 21 * eta + …) + … ≤ …  ⊢ … ≤ ∑ x, … / 2 + … -/ linarith
end W
end
end

-- Module Baz
def Baz.Facts : Prop :=
  (∀ «a» : ℕ, «a» < ((Numerics.«l_M») * (Numerics.«l_M»)) → (((Numerics.«bk» «a») < (4 : ℕ)) ∧ (((Numerics.«bp» «a») < (Numerics.«bn» (Numerics.«bk» «a»))) ∧ ((Numerics.«bi» (Numerics.«bk» «a») (Numerics.«bp» «a»)) = «a»)))) ∧
  (∀ «b» : ℕ, «b» < (4 : ℕ) → (∀ «i» : ℕ, «i» < … (the rest restates the numerics in Lean)
section
noncomputable section
namespace W
open QM Finset Numerics Real
local notation "nn" => l_M*l_M
theorem dm {a} (h : a < nn) : a/l_M < l_M ∧ a%l_M < l_M := ⟨Nat.div_lt_of_lt_mul h,Nat.mod_lt _ (Nat.pos_of_ne_zero fun z => by simp [z] at h)⟩
theorem sw_i (a) (h : a < nn) : sw a < nn ∧ sw (sw a) = a := by
  obtain ⟨p,q⟩ := dm h
  --> p : a / l_M < l_M;  q : a % l_M < l_M
  refine ⟨by unfold sw; nlinarith,?_⟩
  --> ⊢ sw (sw a) = a
  simp only [sw,add_comm (a%l_M*l_M),Nat.add_mul_mod_self_right,Nat.add_mul_div_right _ _ (Nat.zero_lt_of_lt p),Nat.mod_eq_of_lt p,Nat.div_eq_of_lt p,zero_add,Nat.div_add_mod']
def Oo (x : ℕ → ℝ) (a) := oc a 0*x a+oc a 1*x (sw a)
theorem dt_c (n x y) : dt n x y = dt n y x := sc fun _ => mul_comm _ _
theorem Oo_a (x y) : dt nn (Oo x) y = dt nn x (Oo y) := by
  simp only [dt,Oo,add_mul,mul_add,sum_add_distrib]; refine congrArg₂ _ (sc fun _ => by ring) ?_
  --> ⊢ ∑ x_1 ∈ range (l_M * l_M), oc x_1 1 * x (sw x_1) * y x_1 = ∑ x_1 ∈ range (l_M * l_M), x x_1 * (oc x_1 1 * y (sw x_1))
  rw [← sum_inv sw_i]; refine sr fun a h => ?_
  --> a : ℕ;  h : a < l_M * l_M  ⊢ oc (sw a) 1 * x (sw (sw a)) * y (sw a) = x a * (oc a 1 * y (sw a))
  simp only [oc,(sw_i a h).2,eq_comm (a := a),one_ne_zero,false_and,if_false]; /-> ⊢ (if sw a = a then 0 else √0.5) * x a * y (sw a) = x a * ((if sw a = a then 0 else √0.5) * y (sw a)) -/ ring
theorem Oo_i (x) {a} (h : a < nn) : Oo (Oo x) a = x a := by
  have s : √0.5*√0.5 = (0.5:ℝ) := mul_self_sqrt (by norm_num)
  simp only [Oo,oc,(sw_i a h).2]; generalize √0.5 = r at *
  --> r : ℝ;  s : r * r = 0.5  ⊢ (long)
  rcases lt_trichotomy (sw a) a with c | c | c
  --> c : sw a < a  ⊢ (long)
  · simp [c,c.ne,c.ne',c.not_gt]; /-> ⊢ -(r * (-(r * x a) + r * x (sw a))) + r * (r * x (sw a) + r * x a) = x a -/ linear_combination 2*x a*s
  --> c : sw a = a  ⊢ (long)
  · simp [c]
  --> c : a < sw a  ⊢ (long)
  · simp [c,c.ne,c.ne',c.not_gt]; /-> ⊢ r * (r * x a + r * x (sw a)) + r * (-(r * x (sw a)) + r * x a) = x a -/ linear_combination 2*x a*s
theorem Oo_q (f x) : quad nn (SW f) (Oo x) = quad nn (SWh f) x := by
  rw [quad_dt,quad_dt,Oo_a]; congr 1; ext a
  --> a : ℕ  ⊢ Oo (mv (l_M * l_M) (SW f) (Oo x)) a = mv (l_M * l_M) (SWh f) x a
  have e (a) : mv nn (SW f) (Oo x) a = dt nn (Oo (SW f a)) x := (Oo_a _ _).symm
  rw [Oo,e,e]; simp only [dt,mv,mul_sum,← sum_add_distrib,Oo,SWh]; /-> ⊢ ∑ x_1 ∈ range (l_M * l_M), (oc a 0 * ((oc x_1 0 * SW f a x_1 + oc x_1 1 * SW f a (sw x_1)) * x x_1) + oc a 1 * ((oc x_1 0 * SW f (sw a) x_1 + oc x_1 1 * SW f (sw a) (sw x_1)) * x x_1)) = ∑ k ∈ range (l_M * l_M), (oc a 0 * (oc k 0 * SW f a k + oc k 1 * SW f a (sw k)) + oc a 1 * (oc k 0 * SW f (sw a) k + oc k 1 * SW f (sw a) (sw k))) * x k -/ exact sc fun _ => by ring
theorem Bl_s (f b i j) : Bl f b i j = Bl f b j i := by simp only [Bl,max_comm i,min_comm i]
abbrev PV := ℕ × ℕ → ℝ
def PP := range l_N ×ˢ range l_N
def cf (a : ℕ) : PV := fun x => l_U (a/l_M) x.1*l_U (a%l_M) x.2
def ct (t : ℕ) : PV := fun x => tT t x.1 x.2
def BF (F : ℕ × ℕ → ℕ × ℕ → ℝ) : LinearMap.BilinForm ℝ PV := ∑ x ∈ PP, ∑ y ∈ PP, F x y • (LinearMap.mul ℝ ℝ).compl₁₂ (.proj x) (.proj y)
theorem BF_a (F c d) : BF F c d = ∑ x ∈ PP, ∑ y ∈ PP, c x*F x y*d y := by
  simp [BF]; /-> ⊢ ∑ x ∈ PP, ∑ x_1 ∈ PP, F x x_1 * (c x * d x_1) = ∑ x ∈ PP, ∑ y ∈ PP, c x * F x y * d y -/ exact sc fun _ => sc fun _ => by ring
def LF (Y : PV) : PV →ₗ[ℝ] ℝ := ∑ x ∈ PP, Y x • .proj x
theorem LF_a (Y c) : LF Y c = ∑ x ∈ PP, c x*Y x := by simp [LF,mul_comm]
theorem bil_s (B : LinearMap.BilinForm ℝ PV) {n m} (f g : ℕ → PV) (x y : ℕ → ℝ) {A : ℕ → ℕ → ℝ} (h : ∀ i < n, ∀ j < m, B (f i) (g j) = A i j) : B (∑ i ∈ range n, x i • f i) (∑ i ∈ range m, y i • g i) = dt n x (mv m A y) := by
  rw [B.sum_left]; refine sr fun i hi => ?_
  --> i : ℕ;  hi : i < n  ⊢ (B (x i • f i)) (∑ i ∈ range m, y i • g i) = x i * mv m A y i
  rw [B.smul_left,B.sum_right]; /-> ⊢ x i * ∑ i_1 ∈ range m, (B (f i)) (y i_1 • g i_1) = x i * mv m A y i -/ exact congrArg _ (sr fun j hj => by rw [B.smul_right,h i hi j hj,mul_comm])
theorem tT_s (t i j) : tT t j i = sgn (ts t)*tT t i j := by
  simp only [tT,mul_sum]; /-> ⊢ ∑ a ∈ range tR, (tA t j a * tB t i a + sgn (ts t) * (tB t j a * tA t i a)) = ∑ i_1 ∈ range tR, sgn (ts t) * (tA t i i_1 * tB t j i_1 + sgn (ts t) * (tB t i i_1 * tA t j i_1)) -/ exact sc fun a => by linear_combination (-(tB t i a*tA t j a))*sgn_sq (ts t)
def SF (L : OrbL.Facts) := BF fun x y => l_E L x.1 y.1 x.2 y.2
def pg (x : ℕ × ℕ) (y : Config 2) := (l_G x.1).f (y 0)*(l_G x.2).f (y 1)
@[fun_prop] theorem pg_r (x) : Rapid (pg x) := by unfold pg; /-> ⊢ Rapid fun y => (l_G x.1).f (y 0) * (l_G x.2).f (y 1) -/ fun_prop
section
variable (L : OrbL.Facts)
theorem SF_s (c d) : SF L c d = SF L d c := by
  simp only [SF,BF_a]; rw [sum_comm]; /-> ⊢ ∑ y ∈ PP, ∑ x ∈ PP, c x * l_E L x.1 y.1 x.2 y.2 * d y = ∑ x ∈ PP, ∑ y ∈ PP, d x * l_E L x.1 y.1 x.2 y.2 * c y -/ exact sc fun _ => sc fun _ => by rw [l_E,Ker.E1,Ker.E2,l_E]; /-> x✝¹ x✝ : ℕ × ℕ  ⊢ c x✝ * (l_ke L).E (l_G x✝¹.1) (l_G x✝.1) (l_G x✝¹.2) (l_G x✝.2) * d x✝¹ = d x✝¹ * (l_ke L).E (l_G x✝¹.1) (l_G x✝.1) (l_G x✝¹.2) (l_G x✝.2) * c x✝ -/ ring
theorem SF_t (c t) : SF L c (ct t) = ∑ i ∈ range l_N, ∑ k ∈ range l_N, c (i,k)*tK t i k := by
  simp only [SF,BF_a,PP,sum_product,tK,tK0,ct]; refine sr fun i hi => sr fun k hk => ?_
  --> i : ℕ;  hi : i < l_N;  k : ℕ;  hk : k < l_N
  --> ⊢ ∑ x ∈ range l_N, ∑ x_1 ∈ range l_N, c (i, k) * l_E L i x k x_1 * tT t x x_1 = c (i, k) * if k ≤ i then if k ≤ i then ∑ j ∈ range l_N, ∑ l ∈ range l_N, tT t j l * l_Q (l_rp i j) (l_fl i j) k l else 0 else sgn (ts t) * if i ≤ k then ∑ j ∈ range l_N, ∑ l ∈ range l_N, tT t j l * l_Q (l_rp k j) (l_fl k j) i l else 0
  by_cases h : k ≤ i
  --> h : k ≤ i
  · simp only [h,if_true,mul_sum]; /-> ⊢ … = ∑ x ∈ range l_N, ∑ i_1 ∈ range l_N, c (i, k) * (tT t x i_1 * l_Q (l_rp i x) (l_fl i x) k i_1) -/ exact sr fun j hj => sr fun l hl => by rw [l_QE L hi hj hk hl]; /-> j : ℕ;  hj : j < l_N;  l : ℕ;  hl : l < l_N  ⊢ c (i, k) * l_E L i j k l * tT t j l = c (i, k) * (tT t j l * l_E L i j k l) -/ ring
  --> h : ¬k ≤ i
  · simp only [h,le_of_not_ge h,if_true,if_false,mul_sum]; rw [sum_comm]; /-> ⊢ ∑ y ∈ range l_N, ∑ x ∈ range l_N, c (i, k) * l_E L i x k y * tT t x y = ∑ x ∈ range l_N, ∑ i_1 ∈ range l_N, c (i, k) * (sgn (ts t) * (tT t x i_1 * l_Q (l_rp k x) (l_fl k x) i i_1)) -/ exact sr fun j hj => sr fun l hl => by rw [l_QE L hk hj hi hl,tT_s,l_E,Ker.E3,l_E]; /-> j : ℕ;  hj : j < l_N;  l : ℕ;  hl : l < l_N  ⊢ c (i, k) * (l_ke L).E (l_G k) (l_G j) (l_G i) (l_G l) * (sgn (ts t) * tT t j l) = c (i, k) * (sgn (ts t) * (tT t j l * (l_ke L).E (l_G k) (l_G j) (l_G i) (l_G l))) -/ ring
theorem SF_q (x) : let c := ∑ a ∈ range nn, x a • cf a+∑ t ∈ range tN, mv nn tY x t • ct t; quad nn Se x = SF L c c+dt tN (mv nn tY x) (mv nn tY x) := by
  simp only [map_add,LinearMap.add_apply]
  --> ⊢ quad (l_M * l_M) Se x = ((SF L) (∑ a ∈ range (l_M * l_M), x a • cf a)) (∑ a ∈ range (l_M * l_M), x a • cf a) + ((SF L) (∑ t ∈ range tN, mv (l_M * l_M) tY x t • ct t)) (∑ a ∈ range (l_M * l_M), x a • cf a) + (((SF L) (∑ a ∈ range (l_M * l_M), x a • cf a)) (∑ t ∈ range tN, mv (l_M * l_M) tY x t • ct t) + ((SF L) (∑ t ∈ range tN, mv (l_M * l_M) tY x t • ct t)) (∑ t ∈ range tN, mv (l_M * l_M) tY x t • ct t)) + …
  rw [SF_s L (∑ a ∈ range nn, _) (∑ a ∈ range tN, _),bil_s _ ct ct _ _ (A := tS) fun _ _ _ _ => SF_t ..,bil_s _ ct cf _ _ (A := tb) fun _ _ _ _ => by rw [SF_s,SF_t]; /-> x✝³ : ℕ;  x✝² : x✝³ < tN;  x✝¹ : ℕ;  x✝ : x✝¹ < l_M * l_M  ⊢ ∑ i ∈ range l_N, ∑ k ∈ range l_N, cf x✝¹ (i, k) * tK x✝³ i k = tb x✝³ x✝¹ -/ simp only [tb,tK2,cf,mul_sum,mul_assoc],
    bil_s _ cf cf _ _ (A := fun a c => l_g (a/l_M) (c/l_M) (a%l_M) (c%l_M)) fun a ha c hc => by
      --> a : ℕ;  ha : a < l_M * l_M;  c : ℕ;  hc : c < l_M * l_M
      --> ⊢ ((SF L) (cf a)) (cf c) = l_g (a / l_M) (c / l_M) (a % l_M) (c % l_M)
      rw [l_g_eq L (dm ha).1 (dm hc).1 (dm ha).2 (dm hc).2]; simp only [SF,BF_a,PP,sum_product,l_gg,B2,mul_sum,cf]
      --> ⊢ ∑ x ∈ range l_N, ∑ x_1 ∈ range l_N, ∑ x_2 ∈ range l_N, ∑ x_3 ∈ range l_N, l_U (a / l_M) x * l_U (a % l_M) x_1 * l_E L x x_2 x_1 x_3 * (l_U (c / l_M) x_2 * l_U (c % l_M) x_3) = ∑ x ∈ range l_N, ∑ j ∈ range l_N, ∑ x_1 ∈ range l_N, ∑ i ∈ range l_N, l_U (a / l_M) x * l_U (c / l_M) j * (l_U (a % l_M) x_1 * l_U (c % l_M) i * l_E L x j x_1 i)
      exact sc fun _ => f2.trans <| sc fun _ => sc fun _ => sc fun _ => by ring]
  --> ⊢ quad (l_M * l_M) Se x = dt (l_M * l_M) x (mv (l_M * l_M) (fun a c => l_g (a / l_M) (c / l_M) (a % l_M) (c % l_M)) x) + dt tN (mv (l_M * l_M) tY x) (mv (l_M * l_M) tb x) + (dt tN (mv (l_M * l_M) tY x) (mv (l_M * l_M) tb x) + dt tN (mv (l_M * l_M) tY x) (mv tN tS (mv (l_M * l_M) tY x))) + …
  unfold Se; rw [quad_add,quad_add,← dt_mv,← dt_mv,dt_c _ (mv nn tZ x),quad_dt]
  --> ⊢ … + dt tN (mv (l_M * l_M) tY x) (mv (l_M * l_M) tZ x) + dt tN (mv (l_M * l_M) tY x) (mv (l_M * l_M) tZ x) = dt (l_M * l_M) x (mv (l_M * l_M) (fun a c => l_g (a / l_M) (c / l_M) (a % l_M) (c % l_M)) x) + … + … + …
  have e (t) : mv nn tZ x t = mv nn tb x t+(mv tN tS (mv nn tY x) t+mv nn tY x t)/2 := by
    rw [mv_mv]; simp only [mv,← sum_add_distrib,sum_div,tZ]; /-> ⊢ ∑ k ∈ range (l_M * l_M), (tb t k + (∑ u ∈ range tN, tS t u * tY u k + tY t k) / 2) * x k = ∑ x_1 ∈ range (l_M * l_M), (tb t x_1 * x x_1 + ((∑ j ∈ range tN, tS t j * tY j x_1) * x x_1 + tY t x_1 * x x_1) / 2) -/ exact sc fun _ => by ring
  simp only [dt,e,mul_add,← mul_div_assoc,sum_add_distrib,← sum_div]; ring
theorem bazley (R : Rad.Facts) {u : Config 2 → ℝ} (hu : Test u) (c : PV) : 2*LF (fun x => ∫ y, pg x y*u y) c-SF L c c ≤ ∫ y, Vp (y 0-y 1)*u y^2 := by
  have w : Weight fun y : Config 2 => SK (y 0-y 1) := by have := SK_s.weight; /-> this : Weight SK -/ fun_prop (disch := decide)
  have v := Vp_w (n := 2) 0 1
  --> v : Weight fun x => Vp (x 0 - x 1)
  have e (a b) : ∫ y, SK (y 0-y 1)*(pg a y*pg b y) = l_E L a.1 b.1 a.2 b.2 := by
    have i : Integrable fun y : Config 2 => SK (y 0-y 1)*(pg a y*pg b y) := by fun_prop
    have p := (volume_preserving_finTwoArrow Space).symm
    --> p : MeasurePreserving (⇑MeasurableEquiv.finTwoArrow.symm) volume volume
    rw [← p.integral_comp',l_E,← Ker.EI]
    --> ⊢ ∫ (x : Space × Space), SK (MeasurableEquiv.finTwoArrow.symm x 0 - MeasurableEquiv.finTwoArrow.symm x 1) * (pg a (MeasurableEquiv.finTwoArrow.symm x) * pg b (MeasurableEquiv.finTwoArrow.symm x)) = ∫ (x : Space) (y : Space), (l_G a.1).f x * (l_G b.1).f x * ((l_G a.2).f y * (l_G b.2).f y) * (l_ke L).k (x - y)
    refine (integral_prod _ (p.integrable_comp_of_integrable i)).trans (ic fun x => ic fun y => ?_)
    --> x y : Space
    --> ⊢ ((fun y => SK (y 0 - y 1) * (pg a y * pg b y)) ∘ ⇑MeasurableEquiv.finTwoArrow.symm) (x, y) = …
    simp [pg,l_ke]; /-> ⊢ SK (x - y) * ((l_G a.1).f x * (l_G a.2).f y * ((l_G b.1).f x * (l_G b.2).f y)) = … * SK (x - y) -/ ring
  have : ∫ y, 2*∑ a ∈ PP, c a*(pg a y*u y)-∑ a ∈ PP, ∑ b ∈ PP, c a*c b*(SK (y 0-y 1)*(pg a y*pg b y)) ≤ ∫ y, Vp (y 0-y 1)*u y^2 := by
    refine integral_mono_ae (by fun_prop) (by fun_prop) ?_
    --> ⊢ (fun y => …) ≤ᵐ[volume] fun y => Vp (y 0 - y 1) * u y ^ 2
    filter_upwards [ae_distinct] with y h
    --> y : Config 2;  h : ∀ (i j : Fin 2), i ≠ j → y i ≠ y j  ⊢ … ≤ Vp (y 0 - y 1) * u y ^ 2
    obtain ⟨a,b⟩ := SV R (sub_ne_zero.2 (h 0 1 (by decide)))
    --> a : 0 < SK (y 0 - y 1);  b : 1 ≤ SK (y 0 - y 1) * Vp (y 0 - y 1)
    generalize SK _ = S at *
    --> S : ℝ;  a : 0 < S;  b : 1 ≤ S * Vp (y 0 - y 1)
    --> ⊢ 2 * ∑ a ∈ PP, c a * (pg a y * u y) - ∑ a ∈ PP, ∑ b ∈ PP, c a * c b * (S * (pg a y * pg b y)) ≤ Vp (y 0 - y 1) * u y ^ 2
    rw [show ∑ a ∈ PP, ∑ b ∈ PP, c a*c b*(S*(pg a y*pg b y)) = (∑ a ∈ PP, c a*pg a y)^2*S by rw [sq,sum_mul_sum]; simp only [sum_mul]; /-> ⊢ … = ∑ x ∈ PP, ∑ i ∈ PP, c x * pg x y * (c i * pg i y) * S -/ exact sc fun _ => sc fun _ => by ring]
    --> ⊢ 2 * ∑ a ∈ PP, c a * (pg a y * u y) - (∑ a ∈ PP, c a * pg a y) ^ 2 * S ≤ Vp (y 0 - y 1) * u y ^ 2
    simp only [← mul_assoc,← sum_mul]; generalize ∑ a ∈ PP, c a*pg a y = X
    --> X : ℝ  ⊢ 2 * X * u y - X ^ 2 * S ≤ Vp (y 0 - y 1) * u y ^ 2
    refine le_of_mul_le_mul_left ?_ a; /-> ⊢ S * (2 * X * u y - X ^ 2 * S) ≤ S * (Vp (y 0 - y 1) * u y ^ 2) -/ nlinarith [sq_nonneg (S*X-u y),mul_le_mul_of_nonneg_right b (sq_nonneg (u y))]
  revert this; splitI; simp only [e,LF_a,SF,BF_a,mul_right_comm _ (l_E ..)]; /-> ⊢ (2 * ∑ x ∈ PP, c x * ∫ (a : Config 2), pg x a * u a) - ∑ x ∈ PP, ∑ x_1 ∈ PP, c x * c x_1 * l_E L x.1 x_1.1 x.2 x_1.2 ≤ … → (2 * ∑ x ∈ PP, c x * ∫ (y : Config 2), pg x y * u y) - ∑ x ∈ PP, ∑ x_1 ∈ PP, c x * c x_1 * l_E L x.1 x_1.1 x.2 x_1.2 ≤ ∫ (y : Config 2), Vp (y 0 - y 1) * u y ^ 2 -/ exact id
end
def Mb (x y : ℕ × ℕ) := ∑ a ∈ range nn, ∑ c ∈ range nn, Wv a c*(cf a x*cf c y)-∑ t ∈ range tN, ct t x*ct t y
theorem Mb_e (F : ℕ × ℕ → ℕ × ℕ → ℝ) : ∑ x ∈ PP, ∑ y ∈ PP, Mb x y*F x y = ∑ a ∈ range nn, ∑ c ∈ range nn, Wv a c*BF F (cf a) (cf c)-∑ t ∈ range tN, BF F (ct t) (ct t) := by
  simp only [Mb,sub_mul,sum_sub_distrib,sum_mul,BF_a,mul_sum]
  --> ⊢ ∑ x ∈ PP, ∑ x_1 ∈ PP, ∑ x_2 ∈ range (l_M * l_M), ∑ i ∈ range (l_M * l_M), Wv x_2 i * (cf x_2 x * cf i x_1) * F x x_1 - ∑ x ∈ PP, ∑ x_1 ∈ PP, ∑ i ∈ range tN, ct i x * ct i x_1 * F x x_1 = ∑ x ∈ range (l_M * l_M), ∑ x_1 ∈ range (l_M * l_M), ∑ x_2 ∈ PP, ∑ i ∈ PP, Wv x x_1 * (cf x x_2 * F x_2 i * cf x_1 i) - ∑ x ∈ range tN, ∑ x_1 ∈ PP, ∑ y ∈ PP, ct x x_1 * F x_1 y * ct x y
  exact congrArg₂ _ (sum_comm_cycle.trans <| sc fun _ => sum_comm_cycle.trans <| sc fun _ => sc fun _ => sc fun _ => by ring) (sum_comm_cycle.trans <| sc fun _ => sc fun _ => sc fun _ => by ring)
variable (B : Baz.Facts)
include B
theorem bsum (F : ℕ → ℝ) : ∑ a ∈ range nn, F a = ∑ b ∈ range 4, ∑ i ∈ range (bn b), F (bi b i) := by
  rw [sum_sigma']; have a := B.1; have b := B.2.1
  --> a : ∀ a < l_M * l_M, bk a < 4 ∧ bp a < bn (bk a) ∧ bi (bk a) (bp a) = a
  --> b : ∀ b < 4, ∀ i < bn b, bi b i < l_M * l_M ∧ bk (bi b i) = b ∧ bp (bi b i) = i
  --> ⊢ ∑ a ∈ range (l_M * l_M), F a = ∑ x ∈ (range 4).sigma fun b => range (bn b), F (bi x.fst x.snd)
  apply sum_nbij' (fun a => (⟨bk a,bp a⟩ : Σ _ : ℕ, ℕ)) (fun x => bi x.1 x.2) <;> simp only [Sigma.forall,mem_sigma,mem_range] <;> simp +contextual [a,b]
theorem ble {f} (hf : f < 2) (x) : quad nn (SWh f) x ≤ ∑ b ∈ range 4, quad (bn b) (Bl f b) fun i => x (bi b i) := by
  have h := (quad_sq_le x).trans (mul_le_mul_of_nonneg_right (B.2.2.2.1 f hf) (sq_nonneg _))
  --> h : quad (l_M * l_M) (fun i j => (SWh f i j - if bk j = bk i then Bl f (bk i) (bp i) (bp j) else 0) + bep * kd i j) x ^ 2 ≤ bep ^ 2 * (∑ i ∈ range (l_M * l_M), x i ^ 2) ^ 2
  rw [← mul_pow] at h
  --> h : … ≤ (bep * ∑ i ∈ range (l_M * l_M), x i ^ 2) ^ 2
  have h := (abs_le_of_sq_le_sq' h (mul_nonneg B.2.2.1.le (by positivity))).2
  --> h : … ≤ bep * ∑ i ∈ range (l_M * l_M), x i ^ 2
  rw [quad_add,quad_sub,quad_mul,quad_kd] at h
  --> h : quad (l_M * l_M) (SWh f) x - quad (l_M * l_M) (fun i j => …) x + bep * dt (l_M * l_M) x x ≤ …
  simp only [dt,sq,add_le_iff_nonpos_left,sub_nonpos] at h
  --> h : quad (l_M * l_M) (SWh f) x ≤ …
  refine h.trans (le_of_eq ?_)
  --> ⊢ quad (l_M * l_M) (fun i j => if bk j = bk i then Bl f (bk i) (bp i) (bp j) else 0) x = …
  rw [quad,bsum B]; refine sr fun b hb => sr fun i hi => ?_
  --> b : ℕ;  hb : b < 4;  i : ℕ;  hi : i < bn b
  --> ⊢ ∑ j ∈ range (l_M * l_M), (x (bi b i) * if bk j = bk (bi b i) then Bl f (bk (bi b i)) (bp (bi b i)) (bp j) else 0) * x j = ∑ j ∈ range (bn b), (fun i => x (bi b i)) i * Bl f b i j * (fun i => x (bi b i)) j
  rw [bsum B,sum_eq_single_of_mem b (mem_range.2 hb)]
  --> ⊢ ∑ i_1 ∈ range (bn b), (x (bi b i) * if bk (bi b i_1) = bk (bi b i) then Bl f (bk (bi b i)) (bp (bi b i)) (bp (bi b i_1)) else 0) * x (bi b i_1) = …
  · exact sr fun j hj => by simp [B.2.1 b hb i hi,B.2.1 b hb j hj]
  --> ⊢ ∀ b_1 ∈ range 4, b_1 ≠ b → ∑ i_1 ∈ range (bn b_1), (x (bi b i) * if bk (bi b_1 i_1) = bk (bi b i) then Bl f (bk (bi b i)) (bp (bi b i)) (bp (bi b_1 i_1)) else 0) * x (bi b_1 i_1) = 0
  · exact fun c hc n => sum_eq_zero fun j hj => by simp [B.2.1 b hb i hi,B.2.1 c (mem_range.1 hc) j (mem_range.1 hj),n]
omit B in
theorem tri_q {n} {A : ℕ → ℕ → ℝ} (s : ∀ i < n, ∀ j < n, A i j = A j i) (x) : quad n (fun i j => if j < i then 2*A i j else if j = i then A i j else 0) x = quad n A x := by
  simp only [quad,tri_sum]; refine sr fun i hi => congrArg₂ _ (sr fun j hj => ?_) (by simp)
  simp [hj,hj.not_gt,hj.ne',s i hi j (by omega)]; ring
theorem bone {b} (hb : b < 4) (y) : ∃ x, quad (bn b) (Bl 1 b) y+quad (bn b) (Bl 0 b) x ≤ 2*dt (bn b) x y := by
  have e {i j} (hj : j < bn b) : BM b i j = Bl 0 b i j-∑ k ∈ range (bn b), Bl 0 b k i*∑ l ∈ range (bn b), Bl 1 b k l*Bl 0 b l j-bep*kd i j := by
    unfold BM; congr 2; /-> ⊢ ∑ k ∈ range (bn b), Bl 0 b i k * BW b j k = … -/ exact sr fun k hk => by simp [BW,hj,hk,Bl_s 0 b i,Bl_s 0 b j]
  have P (x y) (q : ∀ i < bn b, mv (bn b) (Bl 0 b) x i = y i) : quad (bn b) (Bl 0 b) x = dt (bn b) x y ∧ quad (bn b) (Bl 1 b) y+bep*dt (bn b) x x ≤ dt (bn b) x y := by
    have h : 0 ≤ quad _ _ x := B.2.2.2.2.1 b hb x
    --> h : 0 ≤ quad (bn b) (fun i j => if j < i then 2 * BM b i j else if j = i then BM b i j else 0) x
    try simp only [Nat.cast_zero] at h
    rw [tri_q fun i hi j hj => by
      --> i : ℕ;  hi : i < bn b;  j : ℕ;  hj : j < bn b  ⊢ BM b i j = BM b j i
      rw [e hi,e hj,Bl_s 0 b i]; simp only [mul_sum,kd_eq,eq_comm (a := i)]; congr 2; /-> ⊢ ∑ x ∈ range (bn b), ∑ i_1 ∈ range (bn b), Bl 0 b x i * (Bl 1 b x i_1 * Bl 0 b i_1 j) = ∑ x ∈ range (bn b), ∑ i_1 ∈ range (bn b), Bl 0 b x j * (Bl 1 b x i_1 * Bl 0 b i_1 i) -/ exact f2.trans <| sc fun _ => sc fun _ => by rw [Bl_s 1]; /-> ⊢ Bl 0 b x✝ i * (Bl 1 b x✝¹ x✝ * Bl 0 b x✝¹ j) = Bl 0 b x✝¹ j * (Bl 1 b x✝¹ x✝ * Bl 0 b x✝ i) -/ ring,
      quad_cg fun i _ j hj => e hj,quad_sub,quad_sub,quad_mul,quad_kd,← dt_mv] at h
    --> h : 0 ≤ quad (bn b) (Bl 0 b) x - dt (bn b) (mv (bn b) (Bl 0 b) x) (mv (bn b) (fun k j => ∑ l ∈ range (bn b), Bl 1 b k l * Bl 0 b l j) x) - bep * dt (bn b) x x
    have a : quad (bn b) (Bl 0 b) x = dt (bn b) x y := (quad_dt ..).trans (sr fun i hi => by rw [q i hi])
    rw [a,show dt _ (mv _ _ x) _ = quad (bn b) (Bl 1 b) y by
      rw [quad_dt]; exact sr fun i hi => by rw [q i hi,← mv_mv]; exact congrArg _ (sr fun j hj => by rw [q j hj])] at h
    --> h : 0 ≤ dt (bn b) x y - quad (bn b) (Bl 1 b) y - bep * dt (bn b) x x
    exact ⟨a,by linarith⟩
  let A := (Matrix.of fun i j : Fin (bn b) => Bl 0 b i j).mulVecLin
  let X (x : Fin (bn b) → ℝ) (i : ℕ) := if h : i < bn b then x ⟨i,h⟩ else 0
  have ax (x i) (h : i < bn b) : mv (bn b) (Bl 0 b) (X x) i = A x ⟨i,h⟩ := by simp [mv,sum_range,X,A,Matrix.mulVec,dotProduct]
  have : Function.Injective A := (injective_iff_map_eq_zero A).2 fun x h => by
    --> x : Fin (bn b) → ℝ;  h : A x = 0  ⊢ x = 0
    have := (P (X x) 0 fun i hi => by rw [ax x i hi,h]; rfl).2
    --> this : quad (bn b) (Bl 1 b) 0 + bep * dt (bn b) (X x) (X x) ≤ dt (bn b) (X x) 0
    simp [quad,dt,sum_range,X] at this
    --> this : bep * ∑ x_1, x x_1 * x x_1 ≤ 0
    exact dotProduct_self_eq_zero.1 (le_antisymm (nonpos_of_mul_nonpos_right this B.2.2.1) (sum_nonneg fun _ _ => mul_self_nonneg _))
  obtain ⟨x,h⟩ := LinearMap.surjective_of_injective this fun i => y i
  --> x : Fin (bn b) → ℝ;  h : A x = fun i => y ↑i
  have := P (X x) y fun i hi => by rw [ax x i hi,h]
  --> this : quad (bn b) (Bl 0 b) (X x) = dt (bn b) (X x) y ∧ quad (bn b) (Bl 1 b) y + bep * dt (bn b) (X x) (X x) ≤ dt (bn b) (X x) y
  have p : 0 ≤ bep*dt (bn b) (X x) (X x) := mul_nonneg B.2.2.1.le (sum_nonneg fun _ _ => mul_self_nonneg _)
  exact ⟨X x,by linarith⟩
theorem ball (y) : ∃ x, quad nn Wv y+quad nn Se x ≤ 2*dt nn x y := by
  choose! X h using fun b (hb : b < 4) => bone B hb fun i => Oo y (bi b i)
  --> X : ℕ → ℕ → ℝ
  --> h : ∀ b < 4, (quad (bn b) (Bl 1 b) fun i => Oo y (bi b i)) + quad (bn b) (Bl 0 b) (X b) ≤ 2 * dt (bn b) (X b) fun i => Oo y (bi b i)
  refine ⟨Oo fun a => X (bk a) (bp a),?_⟩
  --> ⊢ quad (l_M * l_M) Wv y + quad (l_M * l_M) Se (Oo fun a => X (bk a) (bp a)) ≤ 2 * dt (l_M * l_M) (Oo fun a => X (bk a) (bp a)) y
  rw [show quad nn Wv y = quad nn (SW 1) (Oo (Oo y)) from sr fun i hi => sr fun j hj => by rw [Oo_i y hi,Oo_i y hj]; rfl,show Se = SW 0 from rfl,Oo_q,Oo_q,Oo_a,dt,bsum B,mul_sum]
  --> ⊢ (quad (l_M * l_M) (SWh 1) (Oo y) + quad (l_M * l_M) (SWh 0) fun a => X (bk a) (bp a)) ≤ ∑ i ∈ range 4, 2 * ∑ i_1 ∈ range (bn i), X (bk (bi i i_1)) (bp (bi i i_1)) * Oo y (bi i i_1)
  refine (add_le_add (ble B (by omega) _) (ble B (by omega) _)).trans ?_
  --> ⊢ ((∑ b ∈ range 4, quad (bn b) (Bl 1 b) fun i => Oo y (bi b i)) + ∑ b ∈ range 4, quad (bn b) (Bl 0 b) fun i => X (bk (bi b i)) (bp (bi b i))) ≤ …
  rw [← sum_add_distrib]; refine sl fun b hb => ?_
  --> b : ℕ;  hb : b < 4
  --> ⊢ ((quad (bn b) (Bl 1 b) fun i => Oo y (bi b i)) + …) ≤ 2 * ∑ i ∈ range (bn b), X (bk (bi b i)) (bp (bi b i)) * Oo y (bi b i)
  refine le_trans (le_of_eq (congrArg _ (sr fun i hi => sr fun j hj => ?_))) ((h b hb).trans (le_of_eq (congrArg _ (sr fun i hi => ?_))))
  --> i : ℕ;  hi : i < bn b;  j : ℕ;  hj : j < bn b
  --> ⊢ (fun i => X (bk (bi b i)) (bp (bi b i))) i * Bl 0 b i j * (fun i => X (bk (bi b i)) (bp (bi b i))) j = X b i * Bl 0 b i j * X b j
  · simp only [B.2.1 b hb i hi,B.2.1 b hb j hj]
  --> i : ℕ;  hi : i < bn b
  --> ⊢ X b i * (fun i => Oo y (bi b i)) i = X (bk (bi b i)) (bp (bi b i)) * Oo y (bi b i)
  · simp only [B.2.1 b hb i hi]
theorem pairI (L : OrbL.Facts) (R : Rad.Facts) {u : Config 2 → ℝ} (hu : Test u) : ∑ a ∈ PP, ∑ b ∈ PP, Mb a b*((∫ y, pg a y*u y)*∫ y, pg b y*u y) ≤ ∫ y, Vp (y 0-y 1)*u y^2 := by
  have h := bazley L R hu
  --> h : ∀ (c : PV), 2 * (LF fun x => ∫ (y : Config 2), pg x y * u y) c - ((SF L) c) c ≤ ∫ (y : Config 2), Vp (y 0 - y 1) * u y ^ 2
  set Y := fun x => ∫ y, pg x y*u y
  have e (c d) : BF (fun a b => Y a*Y b) c d = LF Y c*LF Y d := by rw [BF_a,LF_a,LF_a,sum_mul_sum]; /-> ⊢ ∑ x ∈ PP, ∑ y ∈ PP, c x * (Y x * Y y) * d y = ∑ i ∈ PP, ∑ j ∈ PP, c i * Y i * (d j * Y j) -/ exact sc fun _ => sc fun _ => by ring
  refine (Mb_e fun a b => Y a*Y b).trans_le ?_
  --> ⊢ ∑ a ∈ range (l_M * l_M), ∑ c ∈ range (l_M * l_M), Wv a c * ((BF fun a b => Y a * Y b) (cf a)) (cf c) - ∑ t ∈ range tN, ((BF fun a b => Y a * Y b) (ct t)) (ct t) ≤ …
  obtain ⟨x,k⟩ := ball B fun a => LF Y (cf a)
  --> x : ℕ → ℝ
  --> k : (quad (l_M * l_M) Wv fun a => (LF Y) (cf a)) + quad (l_M * l_M) Se x ≤ 2 * dt (l_M * l_M) x fun a => (LF Y) (cf a)
  refine le_trans ?_ (h (∑ a ∈ range nn, x a • cf a+∑ t ∈ range tN, mv nn tY x t • ct t))
  --> ⊢ … ≤ 2 * (LF Y) (∑ a ∈ range (l_M * l_M), x a • cf a + ∑ t ∈ range tN, mv (l_M * l_M) tY x t • ct t) - ((SF L) (∑ a ∈ range (l_M * l_M), x a • cf a + ∑ t ∈ range tN, mv (l_M * l_M) tY x t • ct t)) (∑ a ∈ range (l_M * l_M), x a • cf a + ∑ t ∈ range tN, mv (l_M * l_M) tY x t • ct t)
  rw [SF_q L] at k; generalize SF L _ _ = S at k ⊢
  --> S : ℝ;  k : … + (S + dt tN (mv (l_M * l_M) tY x) (mv (l_M * l_M) tY x)) ≤ …
  --> ⊢ ∑ a ∈ range (l_M * l_M), ∑ c ∈ range (l_M * l_M), Wv a c * ((BF fun a b => Y a * Y b) (cf a)) (cf c) - ∑ t ∈ range tN, ((BF fun a b => Y a * Y b) (ct t)) (ct t) ≤ 2 * (LF Y) (∑ a ∈ range (l_M * l_M), x a • cf a + ∑ t ∈ range tN, mv (l_M * l_M) tY x t • ct t) - S
  have := sl (n := tN) fun t _ => sq_nonneg (mv nn tY x t+LF Y (ct t))
  --> this : ∑ i ∈ range tN, 0 ≤ ∑ i ∈ range tN, (mv (l_M * l_M) tY x i + (LF Y) (ct i)) ^ 2
  simp only [add_sq,sum_add_distrib,mul_assoc,← mul_sum,sum_const_zero] at this
  --> this : 0 ≤ ∑ x_1 ∈ range tN, mv (l_M * l_M) tY x x_1 ^ 2 + 2 * ∑ i ∈ range tN, mv (l_M * l_M) tY x i * (LF Y) (ct i) + ∑ x ∈ range tN, (LF Y) (ct x) ^ 2
  simp only [quad,dt,mul_assoc,mul_left_comm _ (Wv _ _)] at k
  --> k : ∑ x ∈ range (l_M * l_M), ∑ x_1 ∈ range (l_M * l_M), Wv x x_1 * ((LF Y) (cf x) * (LF Y) (cf x_1)) + (S + ∑ k ∈ range tN, mv (l_M * l_M) tY x k * mv (l_M * l_M) tY x k) ≤ 2 * ∑ x_1 ∈ range (l_M * l_M), x x_1 * (LF Y) (cf x_1)
  simp only [e,map_add,map_sum,map_smul,smul_eq_mul,sq] at this ⊢; /-> this : 0 ≤ ∑ x_1 ∈ range tN, mv (l_M * l_M) tY x x_1 * mv (l_M * l_M) tY x x_1 + … + ∑ x ∈ range tN, (LF Y) (ct x) * (LF Y) (ct x)  ⊢ ∑ x ∈ range (l_M * l_M), ∑ x_1 ∈ range (l_M * l_M), Wv x x_1 * ((LF Y) (cf x) * (LF Y) (cf x_1)) - ∑ x ∈ range tN, (LF Y) (ct x) * (LF Y) (ct x) ≤ 2 * (∑ x_1 ∈ range (l_M * l_M), x x_1 * (LF Y) (cf x_1) + ∑ x_1 ∈ range tN, mv (l_M * l_M) tY x x_1 * (LF Y) (ct x_1)) - S -/ linarith
end W
end
end

-- Module Low
section
noncomputable section
namespace W
open QM Finset Numerics Fock
def ob (c : ℕ → ℝ) := lc l_N (fun i => (l_G i).f) c
theorem ob_r (c) : Rapid (ob c) := lc_r (fun _ => G.rapid _) _
theorem ob_d (s c v) : destroy s (ob c) v = ∑ i ∈ range l_N, c i • destroy s (l_G i).f v := destroy_sum (I := range l_N) (F := fun i => (l_G i).f) s v (fun _ _ => G.rapid _) c
theorem inn_s {ι : Type} (s : Finset ι) (c d : ι → ℝ) (u : ι → Fock) : inner ℝ (∑ a ∈ s, c a • u a) (∑ a ∈ s, d a • u a) = ∑ a ∈ s, ∑ b ∈ s, c a*inner ℝ (u a) (u b)*d b := by
  rw [sum_inner]; simp only [inner_sum,real_inner_smul_left,real_inner_smul_right]; /-> ⊢ ∑ x ∈ s, ∑ x_1 ∈ s, d x_1 * (c x * inner ℝ (u x) (u x_1)) = ∑ a ∈ s, ∑ b ∈ s, c a * inner ℝ (u a) (u b) * d b -/ exact sc fun _ => sc fun _ => by ring
theorem des_le (s) {f} (hf : Rapid f) (v) : ‖destroy s f v‖^2 ≤ (∫ y, f y*f y)*‖v‖^2 := by
  have := real_inner_self_nonneg (x := create s f v)
  --> this : 0 ≤ inner ℝ ((create s f) v) ((create s f) v)
  rw [inner_create,destroy_create s s v hf hf,inner_sub_right,real_inner_comm (create _ _ _),inner_create,real_inner_smul_right] at this
  --> this : 0 ≤ (if s = s then ∫ (y : Space), f y * f y else 0) * inner ℝ v v - inner ℝ ((destroy s f) v) ((destroy s f) v)
  simpa using this
variable (v : Fock)
def DD (s t : ℕ) (c : PV) := ∑ x ∈ PP, c x • destroy t (l_G x.2).f (destroy s (l_G x.1).f v)
theorem DD_p (s t) (c d : ℕ → ℝ) : DD v s t (fun x => c x.1*d x.2) = destroy t (ob d) (destroy s (ob c) v) := by
  rw [ob_d s]; simp only [map_sum,map_smul]; /-> ⊢ (DD v s t fun x => c x.1 * d x.2) = ∑ x ∈ range l_N, c x • (destroy t (ob d)) ((destroy s (l_G x).f) v) -/ simp only [DD,PP,sum_product,ob_d,smul_sum,smul_smul]
def n1 (i j : ℕ) := ∑ s ∈ range 2, inner ℝ (destroy s (l_G i).f v) (destroy s (l_G j).f v)
theorem n1_e (c d) : ∑ s ∈ range 2, inner ℝ (destroy s (ob c) v) (destroy s (ob d) v) = ∑ i ∈ range l_N, ∑ j ∈ range l_N, c i*d j*n1 v i j := by
  simp only [ob_d,inn_s,n1,mul_sum]; rw [← sum_comm_cycle]; /-> ⊢ ∑ x ∈ range l_N, ∑ y ∈ range l_N, ∑ z ∈ range 2, c x * inner ℝ ((destroy z (l_G x).f) v) ((destroy z (l_G y).f) v) * d y = ∑ x ∈ range l_N, ∑ j ∈ range l_N, ∑ i ∈ range 2, c x * d j * inner ℝ ((destroy i (l_G x).f) v) ((destroy i (l_G j).f) v) -/ exact sc fun _ => sc fun _ => sc fun _ => by ring
theorem tail (B : Baz.Facts) {k} (hk : k < tN) : ∑ s ∈ range 2, ∑ t ∈ range 2, inner ℝ (DD v s t (ct k)) (DD v s t (ct k)) ≤ 2*∑ i ∈ range l_N, ∑ j ∈ range l_N, (∑ a ∈ range tR, tA k i a*tA k j a)*n1 v i j := by
  let X (s t) := ∑ a ∈ range tR, destroy t (ob (tB k · a)) (destroy s (ob (tA k · a)) v)
  let N (s) := ∑ a ∈ range tR, ‖destroy s (ob (tA k · a)) v‖^2
  have e (s t) : DD v s t (ct k) = X s t-sgn (ts k) • X t s := by
    simp only [X,destroy_destroy s t (f := ob (tB k · _)),sum_neg_distrib,smul_neg,sub_neg_eq_add]
    --> ⊢ DD v s t (ct k) = ∑ a ∈ range tR, (destroy t (ob fun x => tB k x a)) ((destroy s (ob fun x => tA k x a)) v) + sgn (ts k) • ∑ x ∈ range tR, (destroy t (ob fun x_1 => tA k x_1 x)) ((destroy s (ob fun x_1 => tB k x_1 x)) v)
    simp only [← DD_p]; /-> ⊢ DD v s t (ct k) = (∑ x ∈ range tR, DD v s t fun x_1 => tA k x_1.1 x * tB k x_1.2 x) + sgn (ts k) • ∑ x ∈ range tR, DD v s t fun x_1 => tB k x_1.1 x * tA k x_1.2 x -/ simp only [DD,ct,tT,sum_smul,add_smul,sum_add_distrib,smul_sum,smul_smul,sum_comm (s := PP)]
  have n : tn k = ∑ a ∈ range tR, ∫ y, ob (tB k · a) y*ob (tB k · a) y := sc fun a => (lc_ii (A := l_S) (fun _ => G.rapid _) (fun _ => G.rapid _) (fun i j => G.ov (l_G i) (l_G j)) _ _).symm
  have x (s t) : ‖X s t‖^2 ≤ tn k*N s := by
    rw [n]; /-> ⊢ ‖X s t‖ ^ 2 ≤ (∑ a ∈ range tR, ∫ (y : Space), ob (fun x => tB k x a) y * ob (fun x => tB k x a) y) * N s -/ exact (pow_le_pow_left₀ (norm_nonneg _) (norm_sum_le _ _) 2).trans (sum_sq_le_sum_mul_sum_of_sq_le_mul _ (fun _ _ => integral_nonneg fun _ => mul_self_nonneg _) (fun _ _ => sq_nonneg _) fun _ _ => des_le _ (ob_r _) _)
  have r : ∑ i ∈ range l_N, ∑ j ∈ range l_N, (∑ a ∈ range tR, tA k i a*tA k j a)*n1 v i j = N 0+N 1 := by
    simp only [sum_mul]; rw [sum_comm_cycle]; simp only [← n1_e]; /-> ⊢ ∑ x ∈ range tR, ∑ s ∈ range 2, inner ℝ ((destroy s (ob fun i => tA k i x)) v) ((destroy s (ob fun i => tA k i x)) v) = N 0 + N 1 -/ simp [N,sum_range_succ,sum_add_distrib]
  have p := mul_le_mul_of_nonneg_right (B.2.2.2.2.2.1 k hk) (by positivity : 0 ≤ N 0+N 1)
  --> p : ↑(if ts k = 0 then 2 else 4) * tn k * (N 0 + N 1) ≤ 1 * (N 0 + N 1)
  have q (a b : Fock) := parallelogram_law_with_norm ℝ a b
  --> q : ∀ (a b : Fock), ‖a + b‖ ^ 2 + ‖a - b‖ ^ 2 = 2 * (‖a‖ ^ 2 + ‖b‖ ^ 2)
  simp only [r,e,real_inner_self_eq_norm_sq,sum_range_succ,sum_range_zero]
  --> ⊢ 0 + (0 + ‖X 0 0 - sgn (ts k) • X 0 0‖ ^ 2 + ‖X 0 1 - sgn (ts k) • X 1 0‖ ^ 2) + (0 + ‖X 1 0 - sgn (ts k) • X 0 1‖ ^ 2 + ‖X 1 1 - sgn (ts k) • X 1 1‖ ^ 2) ≤ 2 * (N 0 + N 1)
  have y (s t) : ‖X s t+X t s‖^2+‖X s t-X t s‖^2 ≤ 2*(tn k*N s+tn k*N t) := by linarith [q (X s t) (X t s),x s t,x t s]
  by_cases c : ts k = 0 <;> simp [sgn,c] at p ⊢
  --> c : ts k = 0;  p : 2 * tn k * (N 0 + N 1) ≤ N 0 + N 1
  --> ⊢ ‖X 0 1 - X 1 0‖ ^ 2 + ‖X 1 0 - X 0 1‖ ^ 2 ≤ 2 * (N 0 + N 1)
  · linarith [y 0 1,y 1 0,sq_nonneg ‖X 0 1+X 1 0‖,sq_nonneg ‖X 1 0+X 0 1‖]
  --> c : ¬ts k = 0;  p : 4 * tn k * (N 0 + N 1) ≤ N 0 + N 1
  --> ⊢ ‖X 0 0 + X 0 0‖ ^ 2 + ‖X 0 1 + X 1 0‖ ^ 2 + (‖X 1 0 + X 0 1‖ ^ 2 + ‖X 1 1 + X 1 1‖ ^ 2) ≤ 2 * (N 0 + N 1)
  · have z (s t) := (le_add_of_nonneg_right (sq_nonneg _)).trans (y s t)
    --> z : ∀ (s t : ℕ), ‖X s t + X t s‖ ^ 2 ≤ 2 * (tn k * N s + tn k * N t)
    linarith [z 0 0,z 0 1,z 1 0,z 1 1]
theorem lower (C : Cov.Facts) (O : One.Facts) (L : OrbL.Facts) (R : Rad.Facts) (S : Sos.Facts) (B : Baz.Facts) {ψ : Config 7 → ℝ} (h : states.IsState ψ) : Numerics.E1-cz ≤ states.energy ψ := by
  have T : Test ψ := ⟨h.1,h.2.1⟩
  have P : Pauli 4 ψ := h.2.2.1.1
  have fr (p) := (l_ft p).rapid
  --> fr : ∀ (p : ℕ), Rapid (l_f p)
  obtain ⟨m,m1,m2⟩ := exists_spinOrbitals (n := 2*l_M) (f := fun p => l_f (p/2)) (·%2) (by omega) P T.rapid h.2.2.2 (fun _ _ => fr _) (psd_congr (A := fun _ _ => 0) (by simp [psd]) fun p _ q _ => by
    --> p : ℕ;  x✝¹ : p < 2 * l_M;  q : ℕ;  x✝ : q < 2 * l_M
    --> ⊢ 0 = SpinOrbitals.δ p q - SpinOrbitals.δ (p % 2) (q % 2) * ∫ (y : Space), l_f (p / 2) y * l_f (q / 2) y
    rw [(l_on L).overlap _ (by omega) _ (by omega)]; unfold SpinOrbitals.δ; /-> ⊢ 0 = (if p = q then 1 else 0) - (if p % 2 = q % 2 then 1 else 0) * if p / 2 = q / 2 then 1 else 0 -/ split_ifs <;> first | omega | simp)
  --> m : SpinOrbitals (fun x => x % 2) (spinCount 7 4)
  --> m1 : ∀ p < 2 * l_M, ∀ q < 2 * l_M, p % 2 = q % 2 → m.γ p q = spinRdm₁ 4 ψ (p % 2) (l_f (p / 2)) (l_f (q / 2))
  --> m2 : ∀ p < 2 * l_M, ∀ q < 2 * l_M, ∀ r < 2 * l_M, ∀ s < 2 * l_M, p % 2 = r % 2 → q % 2 = s % 2 → m.Γ p q r s = spinRdm₂ 4 ψ (p % 2) (q % 2) (l_f (p / 2)) (l_f (q / 2)) (l_f (r / 2)) (l_f (s / 2))
  let v := embed 4 ψ
  have M {s} (hs : s < 2) (p) : md s p%2 = s ∧ md s p/2 = p ∧ (md s p < 2*l_M ↔ p < l_M) := by unfold md; /-> ⊢ (2 * p + s) % 2 = s ∧ (2 * p + s) / 2 = p ∧ (2 * p + s < 2 * l_M ↔ p < l_M) -/ omega
  have g1 {p q} (hp : p < l_M) (hq : q < l_M) : gm m p q = ∑ i ∈ range l_N, ∑ j ∈ range l_N, l_U p i*l_U q j*n1 v i j := by
    rw [← n1_e]; refine sr fun s hs => ?_
    --> s : ℕ;  hs : s < 2
    --> ⊢ m.γ (md s p) (md s q) = inner ℝ ((destroy s (ob (l_U p))) v) ((destroy s (ob (l_U q))) v)
    rw [m1] <;> simp only [M hs,hp,hq]; /-> ⊢ spinRdm₁ 4 ψ s (l_f p) (l_f q) = inner ℝ ((destroy s (ob (l_U p))) v) ((destroy s (ob (l_U q))) v) -/ exact (inner_destroy₁ s P T.rapid (fr _) (fr _)).symm
  have g2 {a c} (ha : a < l_M*l_M) (hc : c < l_M*l_M) : ∑ s ∈ range 2, ∑ t ∈ range 2, inner ℝ (DD v s t (cf a)) (DD v s t (cf c)) = Gm m (a/l_M) (a%l_M) (c/l_M) (c%l_M) := by
    refine sr fun s hs => sr fun t ht => ?_
    --> s : ℕ;  hs : s < 2;  t : ℕ;  ht : t < 2
    --> ⊢ … = m.Γ (md s (a / l_M)) (md t (a % l_M)) (md s (c / l_M)) (md t (c % l_M))
    rw [m2] <;> simp only [M hs,M ht,dm ha,dm hc]
    --> ⊢ … = spinRdm₂ 4 ψ s t (l_f (a / l_M)) (l_f (a % l_M)) (l_f (c / l_M)) (l_f (c % l_M))
    unfold cf; rw [DD_p,DD_p]; /-> ⊢ inner ℝ ((destroy t (ob (l_U (a % l_M)))) ((destroy s (ob (l_U (a / l_M)))) v)) ((destroy t (ob (l_U (c % l_M)))) ((destroy s (ob (l_U (c / l_M)))) v)) = … -/ exact inner_destroy₂ s t P T.rapid (fr _) (fr _) (fr _) (fr _)
  have A1 := stage1 R C O L h
  --> A1 : E1 + ∑ i, ∑ a ∈ range l_N, ∑ b ∈ range l_N, Hf a b * rdm₁ ψ i (l_G a).f (l_G b).f + ∑ i, ∑ j < i, ∫ (x : Config 7), Vp (x i - x j) * ψ x ^ 2 ≤ states.energy ψ
  rw [show ∑ i, ∑ a ∈ range l_N, ∑ b ∈ range l_N, Hf a b*rdm₁ ψ i (l_G a).f (l_G b).f = ∑ a ∈ range l_N, ∑ b ∈ range l_N, Hf a b*n1 v a b by
    rw [← sum_comm_cycle]; refine sc fun a => sc fun b => ?_
    --> a b : ℕ  ⊢ ∑ z, Hf a b * rdm₁ ψ z (l_G a).f (l_G b).f = Hf a b * n1 v a b
    rw [← mul_sum,sum_by_spin 4]; exact congrArg _ (sc fun s => (inner_destroy₁ s P T.rapid (G.rapid _) (G.rapid _)).symm)] at A1
  --> A1 : E1 + ∑ a ∈ range l_N, ∑ b ∈ range l_N, Hf a b * n1 v a b + … ≤ states.energy ψ
  have A2 := sl (n := 2) fun s _ => sl (n := 2) fun t _ => lift_pairs (I := PP) (M := Mb) (f := fun x => (l_G x.1).f) (g := fun x => (l_G x.2).f) s t P T (Vp_w 0 1) (fun _ _ => ⟨G.rapid _,G.rapid _⟩) fun u hu _ => pairI B L R hu
  --> A2 : ∑ i ∈ range 2, ∑ i_1 ∈ range 2, ∑ a ∈ PP, ∑ b ∈ PP, Mb a b * spinRdm₂ 4 ψ i i_1 (l_G a.1).f (l_G a.2).f (l_G b.1).f (l_G b.2).f ≤ ∑ i ∈ range 2, ∑ i_1 ∈ range 2, ∑ i with spin 4 i = i, ∑ j with spin 4 j = i_1 ∧ j ≠ i, ∫ (x : Config 7), Vp (![x i, x j] 0 - ![x i, x j] 1) * ψ x ^ 2
  have e (s t c d) : BF (fun a b => spinRdm₂ 4 ψ s t (l_G a.1).f (l_G a.2).f (l_G b.1).f (l_G b.2).f) c d = inner ℝ (DD v s t c) (DD v s t d) := by
    simp only [BF_a,DD,inn_s,v,inner_destroy₂ s t P T.rapid (G.rapid _) (G.rapid _) (G.rapid _) (G.rapid _)]
  rw [← sum_pairs_by_spin] at A2
  --> A2 : … ≤ ∑ i, ∑ j < i, ((∫ (x : Config 7), …) + ∫ (x : Config 7), Vp (![x j, x i] 0 - ![x j, x i] 1) * ψ x ^ 2)
  simp only [Mb_e,e,sum_sub_distrib,Matrix.cons_val_zero,Matrix.cons_val_one,sum_add_distrib] at A2
  --> A2 : ∑ x ∈ range 2, ∑ x_1 ∈ range 2, ∑ x_2 ∈ range (l_M * l_M), ∑ x_3 ∈ range (l_M * l_M), Wv x_2 x_3 * inner ℝ (DD v x x_1 (cf x_2)) (DD v x x_1 (cf x_3)) - ∑ x ∈ range 2, ∑ x_1 ∈ range 2, ∑ x_2 ∈ range tN, inner ℝ (DD v x x_1 (ct x_2)) (DD v x x_1 (ct x_2)) ≤ (∑ x, ∑ x_1 < x, ∫ (x_2 : Config 7), Vp (x_2 x - x_2 x_1) * ψ x_2 ^ 2) + ∑ x, ∑ x_1 < x, ∫ (x_2 : Config 7), Vp (x_2 x_1 - x_2 x) * ψ x_2 ^ 2
  rw [s4,sum_comm_cycle (u := range tN)] at A2
  --> A2 : ∑ k ∈ range (l_M * l_M), ∑ l ∈ range (l_M * l_M), ∑ i ∈ range 2, ∑ j ∈ range 2, Wv k l * inner ℝ (DD v i j (cf k)) (DD v i j (cf l)) - ∑ z ∈ range tN, ∑ x ∈ range 2, ∑ y ∈ range 2, inner ℝ (DD v x y (ct z)) (DD v x y (ct z)) ≤ …
  simp only [← mul_sum] at A2
  --> A2 : ∑ x ∈ range (l_M * l_M), ∑ x_1 ∈ range (l_M * l_M), Wv x x_1 * ∑ i ∈ range 2, ∑ i_1 ∈ range 2, inner ℝ (DD v i i_1 (cf x)) (DD v i i_1 (cf x_1)) - … ≤ …
  rw [sr fun a ha => sr fun c hc => congrArg (Wv a c*·) (g2 ha hc)] at A2
  --> A2 : ∑ i ∈ range (l_M * l_M), ∑ i_1 ∈ range (l_M * l_M), Wv i i_1 * Gm m (i / l_M) (i % l_M) (i_1 / l_M) (i_1 % l_M) - … ≤ …
  have sy : ∑ i : Fin 7, ∑ j ∈ Iio i, ∫ x, Vp (x j-x i)*ψ x^2 = ∑ i : Fin 7, ∑ j ∈ Iio i, ∫ x, Vp (x i-x j)*ψ x^2 := sc fun _ => sc fun _ => ic fun _ => by simp only [Vp,norm_sub_rev]
  have fl (F : ℕ → ℕ → ℕ → ℕ → ℝ) : ∑ a ∈ range (l_M*l_M), ∑ c ∈ range (l_M*l_M), F (a/l_M) (a%l_M) (c/l_M) (c%l_M)*Gm m (a/l_M) (a%l_M) (c/l_M) (c%l_M) = ∑ a ∈ range l_M, ∑ b ∈ range l_M, ∑ c ∈ range l_M, ∑ d ∈ range l_M, F a b c d*Gm m a b c d := by
    rw [← sum_range_div_mod l_M l_M]; /-> ⊢ … = ∑ p ∈ range (l_M * l_M), ∑ c ∈ range l_M, ∑ d ∈ range l_M, F (p / l_M) (p % l_M) c d * Gm m (p / l_M) (p % l_M) c d -/ exact sc fun a => by rw [← sum_range_div_mod l_M l_M]
  have w1 : ∑ a ∈ range (l_M*l_M), ∑ c ∈ range (l_M*l_M), Wf c a*Gm m (a/l_M) (a%l_M) (c/l_M) (c%l_M) = ∑ a ∈ range (l_M*l_M), ∑ c ∈ range (l_M*l_M), Wf a c*Gm m (a/l_M) (a%l_M) (c/l_M) (c%l_M) := f2.trans <| sc fun _ => sc fun _ => by rw [Gm_c]
  have w2 := (fl fun a b c d => Wz b a d c).trans (f2.trans <| sc fun a => sc fun b => f2.trans <| sc fun c => sc fun d => congrArg _ (Gm_s m b a d c))
  --> w2 : ∑ a ∈ range (l_M * l_M), ∑ c ∈ range (l_M * l_M), Wz (a % l_M) (a / l_M) (c % l_M) (c / l_M) * Gm m (a / l_M) (a % l_M) (c / l_M) (c % l_M) = ∑ i ∈ range l_M, ∑ i_1 ∈ range l_M, ∑ i_2 ∈ range l_M, ∑ i_3 ∈ range l_M, Wz i i_1 i_2 i_3 * Gm m i i_1 i_2 i_3
  simp only [Wv,div_mul_eq_mul_div,add_mul,← sum_div,sum_add_distrib,w1] at A2
  --> A2 : (∑ x ∈ range (l_M * l_M), ∑ x_1 ∈ range (l_M * l_M), Wf x x_1 * Gm m (x / l_M) (x % l_M) (x_1 / l_M) (x_1 % l_M) + ∑ a ∈ range (l_M * l_M), ∑ c ∈ range (l_M * l_M), Wf a c * Gm m (a / l_M) (a % l_M) (c / l_M) (c % l_M)) / 2 - … ≤ …
  simp only [Wf,add_mul,sum_add_distrib,w2,fl Wz,sy] at A2
  have A3 := sl fun k hk => tail v B hk
  --> A3 : ∑ i ∈ range tN, ∑ s ∈ range 2, ∑ t ∈ range 2, inner ℝ (DD v s t (ct i)) (DD v s t (ct i)) ≤ ∑ i ∈ range tN, 2 * ∑ i_1 ∈ range l_N, ∑ j ∈ range l_N, (∑ a ∈ range tR, tA i i_1 a * tA i j a) * n1 v i_1 j
  rw [← mul_sum,← sum_comm_cycle (s := range l_N) (t := range l_N) (u := range tN)] at A3
  --> A3 : … ≤ 2 * ∑ x ∈ range l_N, ∑ y ∈ range l_N, ∑ z ∈ range tN, (∑ a ∈ range tR, tA z x a * tA z y a) * n1 v x y
  simp only [← sum_mul] at A3
  --> A3 : … ≤ 2 * ∑ x ∈ range l_N, ∑ x_1 ∈ range l_N, (∑ i ∈ range tN, ∑ a ∈ range tR, tA i x a * tA i x_1 a) * n1 v x x_1
  have A4 := sos S m
  --> A4 : 0 ≤ cz + ∑ a ∈ range l_M, ∑ c ∈ range l_M, hz a c * gm m a c + ∑ a ∈ range l_M, ∑ b ∈ range l_M, ∑ c ∈ range l_M, ∑ d ∈ range l_M, Wz a b c d * Gm m a b c d
  rw [show ∑ a ∈ range l_M, ∑ c ∈ range l_M, hz a c*gm m a c = ∑ i ∈ range l_N, ∑ j ∈ range l_N, (∑ a ∈ range l_M, l_U a i*hU a j)*n1 v i j by
    simp only [hU,mul_sum,sum_mul]; rw [s4]; refine sr fun a ha => sr fun c hc => ?_
    --> a : ℕ;  ha : a < l_M;  c : ℕ;  hc : c < l_M
    --> ⊢ hz a c * gm m a c = ∑ i ∈ range l_N, ∑ j ∈ range l_N, l_U a i * (hz a c * l_U c j) * n1 v i j
    simp only [g1 ha hc,mul_sum]; exact sc fun _ => sc fun _ => by ring] at A4
  --> A4 : 0 ≤ cz + ∑ i ∈ range l_N, ∑ j ∈ range l_N, (∑ a ∈ range l_M, l_U a i * hU a j) * n1 v i j + …
  have A5 := sum_nonneg (s := range 2) fun s _ => Fock.sum_inner_nonneg B.2.2.2.2.2.2.1 fun i => destroy s (l_G i).f v
  --> A5 : 0 ≤ ∑ i ∈ range 2, ∑ i_1 ∈ range l_N, ∑ j ∈ range l_N, (Hf i_1 j - ∑ t ∈ range tN, ∑ a ∈ range tR, tA t i_1 a * tA t j a - ∑ a ∈ range l_M, l_U a i_1 * hU a j) * inner ℝ ((destroy i (l_G i_1).f) v) ((destroy i (l_G j).f) v)
  rw [← sum_comm_cycle] at A5
  --> A5 : 0 ≤ ∑ x ∈ range l_N, ∑ y ∈ range l_N, ∑ z ∈ range 2, (Hf x y - ∑ t ∈ range tN, ∑ a ∈ range tR, tA t x a * tA t y a - ∑ a ∈ range l_M, l_U a x * hU a y) * inner ℝ ((destroy z (l_G x).f) v) ((destroy z (l_G y).f) v)
  simp only [← mul_sum,← n1.eq_1,sub_mul,sum_sub_distrib] at A5
  --> A5 : 0 ≤ ∑ x ∈ range l_N, ∑ x_1 ∈ range l_N, Hf x x_1 * n1 v x x_1 - ∑ x ∈ range l_N, ∑ x_1 ∈ range l_N, (∑ t ∈ range tN, ∑ a ∈ range tR, tA t x a * tA t x_1 a) * n1 v x x_1 - ∑ x ∈ range l_N, ∑ x_1 ∈ range l_N, (∑ a ∈ range l_M, l_U a x * hU a x_1) * n1 v x x_1
  linarith
end W
end
end

-- Module OrbU
def OrbU.Facts : Prop :=
  (∀ «i» : ℕ, «i» < (Numerics.«u_N») → (((Numerics.«u_m» «i») < (Numerics.«u_N»)) ∧ (((Numerics.«u_m» (Numerics.«u_m» «i»)) = «i») ∧ (((Numerics.«u_la» (Numerics.«u_m» «i»)) = (Numerics.«u_la» «i»)) ∧ (((Numerics.«u_x» (Numerics.«u_m» «i») (0 : ℕ)) = (Numerics.«u_x» «i» (0 … (the rest restates the numerics in Lean)
section
noncomputable section
namespace W
open QM Finset Numerics Real
def u_G (i : ℕ) : G := ⟨u_a i,u_x i 0,u_x i 1,u_x i 2,exp_pos _⟩
def u_f : ℕ → Space → ℝ := combine u_N (fun i => (u_G i).f) u_U
@[fun_prop] theorem u_ft (p) : Trial (u_f p) := by unfold u_f combine; /-> ⊢ Trial fun y => ∑ p_1 ∈ range u_N, u_U p p_1 * (fun i => (u_G i).f) p_1 y -/ fun_prop
variable (H : OrbU.Facts)
include H
omit H in
theorem b0_eq (x) : b0 x = boys 0 x := by
  unfold b0; split_ifs with h; /-> h : x < 1e-4  ⊢ boys 0 x = boys 0 x -/ rfl
  --> h : ¬x < 1e-4  ⊢ √(π / x) / 2 * erf √x = boys 0 x
  have hx : 0 < x := by linarith
  have := (softCoulomb_eq_erf 1 (sqrt_pos.2 hx).ne').symm.trans (softCoulomb_eq_boys _ _)
  --> this : erf (1 * √x) / √x = 2 * 1 / √π * boys 0 (1 ^ 2 * √x ^ 2)
  simp only [one_mul,one_pow,sq_sqrt hx.le] at this
  --> this : erf √x / √x = 2 * 1 / √π * boys 0 x
  rw [sqrt_div pi_pos.le]; field_simp at this ⊢; /-> this : erf √x * √π = √x * 2 * boys 0 x  ⊢ erf √x * √π = √x * 2 * boys 0 x -/ linarith
omit H in
theorem hc0 (p X) : hermiteCoulomb 0 p 0 X = boys 0 (p*‖X‖^2) := …  -- left out, as it's much like another proof
def u_ke (_ : OrbU.Facts) : Ker where
  k x := 1/‖x‖
  w := by simpa using (by fun_prop : Weight fun x : Space => 1/‖x-0‖)
  F p q r := 2*π^2*√(π/(p+q))/(p*q)*b0 (p*q/(p+q)*r)
  sy a b d := by rw [add_comm a,mul_comm a]
  ev g h := by simp only [G.fh,mul_one_div]; rw [hermiteGauss_repulsion g.pos h.pos]; /-> ⊢ 2 * π ^ 2 * √(π / (g.a + h.a)) / (g.a * h.a) * ((-1) ^ (0 0 + 0 1 + 0 2) * hermiteCoulomb 0 (g.a * h.a / (g.a + h.a)) (0 + 0) (g.c - h.c)) = 2 * π ^ 2 * √(π / (g.a + h.a)) / (g.a * h.a) * b0 (g.a * h.a / (g.a + h.a) * g.d h) -/ simp [hc0,b0_eq,G.dc]
theorem u_ker_eq {d e} (hd : d < u_D) (he : e < u_D) (r) : u_ker d e r = (u_ke H).F (u_p d) (u_p e) r := rfl
theorem u_GR {i} (h : i < u_N) : u_G (u_m i) = (u_G i).R := by
  have := H.1 i h; /-> this : u_m i < u_N ∧ u_m (u_m i) = i ∧ u_la (u_m i) = u_la i ∧ u_x (u_m i) 0 = u_x i 0 ∧ u_x (u_m i) 1 = u_x i 1 ∧ u_x (u_m i) 2 = -u_x i 2 -/ ext <;> simp [u_G,G.R,u_a,this]
theorem u_inv (F : ℕ → ℝ) : ∑ i ∈ range u_N, F (u_m i) = ∑ i ∈ range u_N, F i := sum_inv (fun i h => ⟨(H.1 i h).1,(H.1 i h).2.1⟩) F
theorem u_on : Orbitals u_M u_f := orbitals_of_gramSchmidt (fun _ _ => G.trial _) u_S u_C u_W (fun _ _ _ _ => G.ov _ _) (fun j _ i _ => by rw [u_W]; rfl) (fun i p => by rw [u_U]) H.2.2.2.2.1
theorem u_BR {u v : ℕ → ℝ} {s t : ℝ} (hu : ∀ i < u_N, u (u_m i) = s*u i) (hv : ∀ i < u_N, v (u_m i) = t*v i) (F : G → G → ℝ) : B2 u_N u v (fun i j => F (u_G i).R (u_G j).R) = s*t*B2 u_N u v fun i j => F (u_G i) (u_G j) := by
  simp only [B2,mul_sum]; rw [← u_inv H]; refine sr fun i hi => ?_
  --> i : ℕ;  hi : i < u_N
  --> ⊢ ∑ x ∈ range u_N, u (u_m i) * v x * F (u_G (u_m i)).R (u_G x).R = ∑ i_1 ∈ range u_N, s * t * (u i * v i_1 * F (u_G i) (u_G i_1))
  rw [← u_inv H]; refine sr fun j hj => ?_
  --> j : ℕ;  hj : j < u_N
  --> ⊢ u (u_m i) * v (u_m j) * F (u_G (u_m i)).R (u_G (u_m j)).R = s * t * (u i * v j * F (u_G i) (u_G j))
  rw [hu i hi,hv j hj,u_GR H hi,u_GR H hj,G.RR,G.RR]; /-> ⊢ s * u i * (t * v j) * F (u_G i) (u_G j) = s * t * (u i * v j * F (u_G i) (u_G j)) -/ ring
theorem u_ss {p q} (hp : p < u_M) (hq : q < u_M) : sgn (u_par p)*sgn (u_par q) = if u_par p = u_par q then 1 else -1 := by
  have := (H.2.2.2.1 p hp).1; have := (H.2.2.2.1 q hq).1; unfold sgn; /-> this✝ : u_par p < 2;  this : u_par q < 2  ⊢ ((if u_par p = 0 then 1 else -1) * if u_par q = 0 then 1 else -1) = if u_par p = u_par q then 1 else -1 -/ grind
theorem u_W0 (i) : i < u_M → ∀ j < u_M, u_par i ≠ u_par j → u_W i j = 0 := by
  induction i using Nat.strong_induction_on with | _ i ih => ?_
  --> ih : ∀ m < i, m < u_M → ∀ j < u_M, u_par m ≠ u_par j → u_W m j = 0
  intro hi j hj n
  --> hi : i < u_M;  j : ℕ;  hj : j < u_M;  n : u_par i ≠ u_par j
  have := u_BR H (H.2.2.2.1 j hj).2 (H.2.2.2.1 i hi).2 fun g h => gov g.a h.a (g.d h)
  --> this : (B2 u_N (u_C j) (u_C i) fun i j => gov (u_G i).R.a (u_G j).R.a ((u_G i).R.d (u_G j).R)) = sgn (u_par j) * sgn (u_par i) * B2 u_N (u_C j) (u_C i) fun i j => gov (u_G i).a (u_G j).a ((u_G i).d (u_G j))
  simp only [u_ss H hj hi,if_neg n.symm,G.dR] at this
  --> this : (B2 u_N (u_C j) (u_C i) fun i j => gov (u_G i).R.a (u_G j).R.a ((u_G i).d (u_G j))) = -1 * …
  change B2 _ _ _ u_S = -1*B2 _ _ _ u_S at this
  --> this : B2 u_N (u_C j) (u_C i) u_S = -1 * B2 u_N (u_C j) (u_C i) u_S
  have e : ∑ p ∈ range u_N, u_C j p*u_SC i p = B2 u_N (u_C j) (u_C i) u_S := sc fun _ => by
    --> ⊢ u_C j x✝ * u_SC i x✝ = ∑ j_1 ∈ range u_N, u_C j x✝ * u_C i j_1 * u_S x✝ j_1
    rw [u_SC,mul_sum]; /-> ⊢ ∑ i_1 ∈ range u_N, u_C j x✝ * (u_S x✝ i_1 * u_C i i_1) = ∑ j_1 ∈ range u_N, u_C j x✝ * u_C i j_1 * u_S x✝ j_1 -/ exact sc fun _ => by ring
  rw [u_W,e,sum_eq_zero]; /-> ⊢ B2 u_N (u_C j) (u_C i) u_S - 0 = 0 -/ · linarith
  --> ⊢ ∀ x ∈ range i, u_W x j * u_W x i / u_W x x = 0
  intro k hk; rw [mem_range] at hk
  --> k : ℕ;  hk : k < i  ⊢ u_W k j * u_W k i / u_W k k = 0
  by_cases c : u_par k = u_par i
  --> c : u_par k = u_par i
  · simp [ih k hk (by omega) j hj (by omega)]
  --> c : ¬u_par k = u_par i
  · simp [ih k hk (by omega) i hi c]
theorem u_UR (p) : p < u_M → ∀ i < u_N, u_U p (u_m i) = sgn (u_par p)*u_U p i := by
  induction p using Nat.strong_induction_on with | _ p ih => ?_
  --> ih : ∀ m < p, m < u_M → ∀ i < u_N, u_U m (u_m i) = sgn (u_par m) * u_U m i
  intro hp i hi
  --> hp : p < u_M;  i : ℕ;  hi : i < u_N
  rw [u_U.eq_1 p i,u_U,(H.2.2.2.1 p hp).2 i hi,← mul_div_assoc,mul_sub,mul_sum]
  --> ⊢ (sgn (u_par p) * u_C p i - ∑ k ∈ range p, u_W k p / √(u_W k k) * u_U k (u_m i)) / √(u_W p p) = (sgn (u_par p) * u_C p i - ∑ i_1 ∈ range p, sgn (u_par p) * (u_W i_1 p / √(u_W i_1 i_1) * u_U i_1 i)) / √(u_W p p)
  congr 2; refine sr fun k hk => ?_
  --> k : ℕ;  hk : k < p
  --> ⊢ u_W k p / √(u_W k k) * u_U k (u_m i) = sgn (u_par p) * (u_W k p / √(u_W k k) * u_U k i)
  by_cases c : u_par k = u_par p
  --> c : u_par k = u_par p
  · rw [ih k hk (by omega) i hi,c]; /-> ⊢ u_W k p / √(u_W k k) * (sgn (u_par p) * u_U k i) = sgn (u_par p) * (u_W k p / √(u_W k k) * u_U k i) -/ ring
  --> c : ¬u_par k = u_par p
  · simp [u_W0 H k (by omega) p hp c]
theorem u_fR {p} (hp : p < u_M) (y) : u_f p (Rf y) = sgn (u_par p)*u_f p y := by
  simp only [u_f,combine,mul_sum]; rw [← u_inv H]; /-> ⊢ ∑ i ∈ range u_N, u_U p (u_m i) * (u_G (u_m i)).f (Rf y) = ∑ i ∈ range u_N, sgn (u_par p) * (u_U p i * (u_G i).f y) -/ exact sr fun i hi => by rw [u_UR H p hp i hi,u_GR H hi,G.fR,G.RR,mul_assoc]
def u_E (i j k l) := (u_ke H).E (u_G i) (u_G j) (u_G k) (u_G l)
def u_V (u : ℕ) (i) := if u = 0 then u_G i else (u_G i).R
def u_D2 (d u) := (u_ke H).E (u_V u (u_di d)) (u_V u (u_dj d))
theorem u_rep {i j} (hi : i < u_N) (hj : j < u_N) (g h) : (u_ke H).E (u_G i) (u_G j) g h = u_D2 H (u_rp i j) (u_fl i j) g h := by
  obtain ⟨a,-,b⟩ := H.2.2.1 i hi j hj
  --> a : u_rp i j < u_D
  --> b : u_mm (u_fl i j) (u_di (u_rp i j)) = i ∧ u_mm (u_fl i j) (u_dj (u_rp i j)) = j ∨ u_mm (u_fl i j) (u_di (u_rp i j)) = j ∧ u_mm (u_fl i j) (u_dj (u_rp i j)) = i
  have c := H.2.1 _ a
  --> c : u_di (u_rp i j) < u_N ∧ u_dj (u_rp i j) < u_N
  have e (u) {k} (hk : k < u_N) : u_V u k = u_G (u_mm u k) := by unfold u_V u_mm; split_ifs; rfl; /-> h✝ : ¬u = 0  ⊢ (u_G k).R = u_G (u_m k) -/ rw [u_GR H hk]
  rw [u_D2,e _ c.1,e _ c.2]; rcases b with b | b <;> rw [b.1,b.2]; /-> b : u_mm (u_fl i j) (u_di (u_rp i j)) = j ∧ u_mm (u_fl i j) (u_dj (u_rp i j)) = i  ⊢ (u_ke H).E (u_G i) (u_G j) g h = (u_ke H).E (u_G j) (u_G i) g h -/ exact Ker.E1 ..
theorem u_Q_eq {d u k l} (hd : d < u_D) (hu : u < 2) (hk : k < u_N) (hl : l < u_N) : u_Q d u k l = u_D2 H d u (u_G k) (u_G l) := by
  obtain ⟨he,hv,-⟩ := H.2.2.1 k hk l hl
  --> he : u_rp k l < u_D;  hv : u_fl k l < 2
  rw [u_D2,Ker.E3,u_rep H hk hl,u_D2,Ker.E3,u_Q]
  --> ⊢ (if u = u_fl k l ∨ u_pl (min d (u_rp k l)) = 1 then u_T (max d (u_rp k l)) (min d (u_rp k l)) else u_T (min d (u_rp k l)) (max d (u_rp k l) + 1)) = (u_ke H).E (u_V u (u_di d)) (u_V u (u_dj d)) (u_V (u_fl k l) (u_di (u_rp k l))) (u_V (u_fl k l) (u_dj (u_rp k l)))
  generalize u_rp k l = e at *; generalize u_fl k l = v at *
  --> e : ℕ;  he : e < u_D;  v : ℕ;  hv : v < 2
  --> ⊢ (if u = v ∨ u_pl (min d e) = 1 then u_T (max d e) (min d e) else u_T (min d e) (max d e + 1)) = (u_ke H).E (u_V u (u_di d)) (u_V u (u_dj d)) (u_V v (u_di e)) (u_V v (u_dj e))
  have J0 {d e} (hd : d < u_D) (he : e < u_D) : u_J d e 0 = (u_ke H).E (u_G (u_di d)) (u_G (u_dj d)) (u_G (u_di e)) (u_G (u_dj e)) := by rw [u_J,u_ker_eq H hd he]; /-> ⊢ u_K d * u_K e * (u_ke H).F (u_p d) (u_p e) (dd (u_P d 0 - u_P e 0) (u_P d 1 - u_P e 1) (u_P d 2 - if 0 = 0 then u_P e 2 else -u_P e 2)) = … -/ rfl
  have J1 {d e} (hd : d < u_D) (he : e < u_D) : u_J d e 1 = (u_ke H).E (u_G (u_di d)) (u_G (u_dj d)) (u_G (u_di e)).R (u_G (u_dj e)).R := by rw [u_J,u_ker_eq H hd he,Ker.E,G.mR,G.KR]; /-> ⊢ u_K d * u_K e * (u_ke H).F (u_p d) (u_p e) (dd (u_P d 0 - u_P e 0) (u_P d 1 - u_P e 1) (u_P d 2 - if 1 = 0 then u_P e 2 else -u_P e 2)) = (u_G (u_di d)).K (u_G (u_dj d)) * (u_G (u_di e)).K (u_G (u_dj e)) * (u_ke H).F ((u_G (u_di d)).mul (u_G (u_dj d))).a ((u_G (u_di e)).mul (u_G (u_dj e))).R.a (((u_G (u_di d)).mul (u_G (u_dj d))).d ((u_G (u_di e)).mul (u_G (u_dj e))).R) -/ rfl
  wlog c : d ≤ e generalizing d e u v
  --> this : ∀ {d u : ℕ}, d < u_D → u < 2 → ∀ e < u_D, ∀ v < 2, d ≤ e → (if u = v ∨ u_pl (min d e) = 1 then u_T (max d e) (min d e) else u_T (min d e) (max d e + 1)) = (u_ke H).E (u_V u (u_di d)) (u_V u (u_dj d)) (u_V v (u_di e)) (u_V v (u_dj e))
  --> c : ¬d ≤ e
  · rw [Ker.E3,← this he hv d hd u hu (by omega)]; /-> ⊢ … = if v = u ∨ u_pl (min e d) = 1 then u_T (max e d) (min e d) else u_T (min e d) (max e d + 1) -/ simp only [max_comm,min_comm,eq_comm (a := u)]
  --> c : d ≤ e
  simp only [max_eq_right c,min_eq_left c,u_T,c,if_true,show ¬e+1 ≤ d by omega,if_false,Nat.add_sub_cancel,J0 he hd,J1 hd he]
  --> ⊢ (if u = v ∨ u_pl d = 1 then (u_ke H).E (u_G (u_di e)) (u_G (u_dj e)) (u_G (u_di d)) (u_G (u_dj d)) else if u_pl d = 1 then 0 else (u_ke H).E (u_G (u_di d)) (u_G (u_dj d)) (u_G (u_di e)).R (u_G (u_dj e)).R) = …
  rw [Ker.E3]
  --> ⊢ (if u = v ∨ u_pl d = 1 then (u_ke H).E (u_G (u_di d)) (u_G (u_dj d)) (u_G (u_di e)) (u_G (u_dj e)) else …) = …
  by_cases p : u_pl d = 1
  --> p : u_pl d = 1
  · have q : u_m (u_di d) = u_di d ∧ u_m (u_dj d) = u_dj d := by by_contra n; simp only [u_pl,if_neg n] at p; /-> n : ¬(u_m (u_di d) = u_di d ∧ u_m (u_dj d) = u_dj d);  p : 0 = 1  ⊢ False -/ omega
    have r1 := u_GR H (H.2.1 d hd).1; have r2 := u_GR H (H.2.1 d hd).2
    --> r1 : u_G (u_m (u_di d)) = (u_G (u_di d)).R;  r2 : u_G (u_m (u_dj d)) = (u_G (u_dj d)).R
    rw [q.1] at r1; rw [q.2] at r2
    --> r1 : u_G (u_di d) = (u_G (u_di d)).R;  r2 : u_G (u_dj d) = (u_G (u_dj d)).R
    simp only [p,or_true,if_true,u_V,← r1,← r2,ite_self]; split_ifs; rfl; /-> h✝ : ¬v = 0  ⊢ (u_ke H).E (u_G (u_di d)) (u_G (u_dj d)) (u_G (u_di e)) (u_G (u_dj e)) = (u_ke H).E (u_G (u_di d)) (u_G (u_dj d)) (u_G (u_di e)).R (u_G (u_dj e)).R -/ rw [← Ker.ER',← r1,← r2]
  --> p : ¬u_pl d = 1
  · interval_cases u <;> interval_cases v <;> simp [p,u_V,Ker.ER',G.RR]
theorem u_QE {i j k l} (hi : i < u_N) (hj : j < u_N) (hk : k < u_N) (hl : l < u_N) : u_Q (u_rp i j) (u_fl i j) k l = u_E H i j k l := by
  obtain ⟨a,b,-⟩ := H.2.2.1 i hi j hj; /-> a : u_rp i j < u_D;  b : u_fl i j < 2 -/ rw [u_Q_eq H a b hk hl,u_E,u_rep H hi hj]
theorem u_Y_eq {i j r s} (hi : i < u_N) (hj : j < u_N) (hr : r < u_M) (hs : s ≤ r) : u_Y i j r s = B2 u_N (u_U r) (u_U s) (u_E H i j) := by
  obtain ⟨a,b,-⟩ := H.2.2.1 i hi j hj
  --> a : u_rp i j < u_D;  b : u_fl i j < 2
  have : u_X2 (u_rp i j) r s = B2 u_N (u_U r) (u_U s) fun k l => u_D2 H (u_rp i j) 0 (u_G k) (u_G l) := by
    rw [u_X2,if_pos hs]; /-> ⊢ ∑ k ∈ range u_N, (u_U r k * u_X1 (u_rp i j) k s + u_U s k * u_X1 (u_rp i j) k r) = … -/ exact B2_t (fun k hk l hl => u_Q_eq H a (by omega) hk hl) fun _ _ => Ker.E2 ..
  unfold u_E; simp only [u_rep H hi hj,u_Y,this,u_D2,u_V]
  by_cases c : u_fl i j = 0 <;> simp [c,Ker.ER']
  --> c : ¬u_fl i j = 0
  --> ⊢ (if u_par r = u_par s then B2 u_N (u_U r) (u_U s) fun k l => (u_ke H).E (u_G (u_di (u_rp i j))) (u_G (u_dj (u_rp i j))) (u_G k) (u_G l) else -B2 u_N (u_U r) (u_U s) fun k l => (u_ke H).E (u_G (u_di (u_rp i j))) (u_G (u_dj (u_rp i j))) (u_G k) (u_G l)) = B2 u_N (u_U r) (u_U s) fun k l => (u_ke H).E (u_G (u_di (u_rp i j))) (u_G (u_dj (u_rp i j))) (u_G k).R (u_G l).R
  rw [u_BR H (u_UR H r hr) (u_UR H s (by omega)),u_ss H hr (by omega)]; /-> ⊢ … = (if u_par r = u_par s then 1 else -1) * B2 u_N (u_U r) (u_U s) fun i_1 j_1 => (u_ke H).E (u_G (u_di (u_rp i j))) (u_G (u_dj (u_rp i j))) (u_G i_1) (u_G j_1) -/ simp
def u_gg (p q r s) := B2 u_N (u_U p) (u_U q) fun i j => B2 u_N (u_U r) (u_U s) (u_E H i j)
theorem u_g1 (p q r s) : u_gg H p q r s = u_gg H q p r s := B2_s.trans (B2_c fun _ _ _ _ => B2_c fun _ _ _ _ => Ker.E1 ..)
theorem u_g3 (p q r s) : u_gg H p q r s = u_gg H r s p q := B2_B2.trans (B2_c fun _ _ _ _ => B2_c fun _ _ _ _ => Ker.E3 ..)
theorem u_g_eq {p q r s} (hp : p < u_M) (hq : q < u_M) (hr : r < u_M) (hs : s < u_M) : u_g p q r s = u_gg H p q r s := by
  have X {p q r s} (hr : r < u_M) (h : s ≤ r ∧ q ≤ p ∧ p ≤ r) : u_X4 r s p q = u_gg H p q r s := by
    simp only [u_X4,u_X3,h,h.2.1.trans h.2.2,and_self,if_true]
    --> ⊢ ∑ x ∈ range u_N, (u_U p x * (∑ j ∈ range x, u_Y x j r s * u_U q j + u_Y x x r s * u_U q x / 2) + u_U q x * (∑ j ∈ range x, u_Y x j r s * u_U p j + u_Y x x r s * u_U p x / 2)) = u_gg H p q r s
    exact B2_t (F := fun i j => u_Y i j r s) (fun i hi j hj => u_Y_eq H hi hj hr h.1) fun _ _ => B2_c fun _ _ _ _ => Ker.E1 ..
  have m (p q r s) : u_gg H (max p q) (min p q) r s = u_gg H p q r s := mm_symm (F := fun p q => u_gg H p q r s) (u_g1 ..)
  unfold u_g; split_ifs <;> rw [X (by omega) (by omega),m,u_g3,m]; /-> h✝ : max p q ≤ max r s  ⊢ u_gg H r s p q = u_gg H p q r s -/ exact u_g3 ..
end W
end
end

-- Module Up
def Up.Facts : Prop :=
  ((Numerics.«u_M») ≤ (64 : ℕ)) ∧
  (∀ «t» : ℕ, «t» < (Numerics.«uT») → ((∀ «i» : ℕ, «i» < (7 : ℕ) → ((Numerics.«uo» «t» «i») < (Numerics.«u_M»))) ∧ ((∏ «i» ∈ Finset.range (7 : ℕ), (Numerics.«sgn» (Numerics.«u_par» (Numerics.«uo» «t» «i»)))) = (-(1 : ℝ))))) ∧
  (∀ «d» : ℕ, … (the rest restates the numerics in Lean)
section
noncomputable section
namespace W
open QM Finset Numerics QM.CI
def D3 (a b c : Space → ℝ) (x y z : Space) := a x*(b y*c z-c y*b z)-b x*(a y*c z-c y*a z)+c x*(a y*b z-b y*a z)
def D4 (a b c d : Space → ℝ) (x y z w : Space) := a x*D3 b c d y z w-b x*D3 a c d y z w+c x*D3 a b d y z w-d x*D3 a b c y z w
def D5 (p q r s t : Space → ℝ) (a b c d x : Space) := D4 p q r s a b c d*t x-(D4 p q r s x b c d*t a+D4 p q r s a x c d*t b+D4 p q r s a b x d*t c+D4 p q r s a b c x*t d)
theorem sl_eq (f : Fin 7 → Space → ℝ) (x : Config 7) : slater 4 f x = D4 (f 0) (f 1) (f 2) (f 3) (x 0) (x 1) (x 2) (x 3)*D3 (f 4) (f 5) (f 6) (x 4) (x 5) (x 6)/√(Slater.count 7 4) := by
  unfold slater; congr 1
  --> ⊢ (Matrix.of fun i k => sameSpin 4 i k * f k (x i)).det = …
  rw [← Matrix.det_submatrix_equiv_self (finSumFinEquiv (m := 4) (n := 3))]
  --> ⊢ (….submatrix ⇑finSumFinEquiv ⇑finSumFinEquiv).det = …
  trans (Matrix.fromBlocks (.of fun i k : Fin 4 => f (k.castAdd 3) (x (i.castAdd 3))) 0 0 (.of fun i k : Fin 3 => f (k.natAdd 4) (x (i.natAdd 4)))).det
  --> ⊢ … = (Matrix.fromBlocks (Matrix.of fun i k => f (Fin.castAdd 3 k) (x (Fin.castAdd 3 i))) 0 0 (Matrix.of fun i k => f (Fin.natAdd 4 k) (x (Fin.natAdd 4 i)))).det
  · have a (i : Fin 4) : (finSumFinEquiv (m := 4) (n := 3) (.inl i) : Fin 7) = i.castAdd 3 := rfl
    congr 1; ext (i|i) (k|k)
    --> i k : Fin 4
    --> ⊢ … (⇑finSumFinEquiv) (⇑finSumFinEquiv) (Sum.inl i) (Sum.inl k) = Matrix.fromBlocks … 0 0 … (Sum.inl i) (Sum.inl k)
    · change sameSpin 4 (i.castAdd 3) (k.castAdd 3)*f (k.castAdd 3) (x (i.castAdd 3)) = _; /-> ⊢ sameSpin 4 (Fin.castAdd 3 i) (Fin.castAdd 3 k) * … = Matrix.fromBlocks (Matrix.of fun i k => f (Fin.castAdd 3 k) (x (Fin.castAdd 3 i))) 0 0 … (Sum.inl i) (Sum.inl k) -/ simp [sameSpin]
    --> i : Fin 4;  k : Fin 3
    --> ⊢ … (⇑finSumFinEquiv) (⇑finSumFinEquiv) (Sum.inl i) (Sum.inr k) = Matrix.fromBlocks … 0 0 … (Sum.inl i) (Sum.inr k)
    · change sameSpin 4 (i.castAdd 3) (k.natAdd 4)*_ = _; /-> ⊢ sameSpin 4 (Fin.castAdd 3 i) (Fin.natAdd 4 k) * f (finSumFinEquiv (Sum.inr k)) (x (finSumFinEquiv (Sum.inl i))) = … -/ simp [sameSpin]
    --> i : Fin 3;  k : Fin 4
    --> ⊢ … (⇑finSumFinEquiv) (⇑finSumFinEquiv) (Sum.inr i) (Sum.inl k) = Matrix.fromBlocks … 0 0 … (Sum.inr i) (Sum.inl k)
    · change sameSpin 4 (i.natAdd 4) (k.castAdd 3)*_ = _; /-> ⊢ sameSpin 4 (Fin.natAdd 4 i) (Fin.castAdd 3 k) * f (finSumFinEquiv (Sum.inl k)) (x (finSumFinEquiv (Sum.inr i))) = … -/ simp [sameSpin]
    --> i k : Fin 3
    --> ⊢ … (⇑finSumFinEquiv) (⇑finSumFinEquiv) (Sum.inr i) (Sum.inr k) = Matrix.fromBlocks … 0 0 … (Sum.inr i) (Sum.inr k)
    · change sameSpin 4 (i.natAdd 4) (k.natAdd 4)*f (k.natAdd 4) (x (i.natAdd 4)) = _; /-> ⊢ sameSpin 4 (Fin.natAdd 4 i) (Fin.natAdd 4 k) * … = Matrix.fromBlocks (Matrix.of fun i k => f (Fin.castAdd 3 k) (x (Fin.castAdd 3 i))) 0 0 (Matrix.of fun i k => f (Fin.natAdd 4 k) (x (Fin.natAdd 4 i))) (Sum.inr i) (Sum.inr k) -/ simp [sameSpin]
  --> ⊢ (Matrix.fromBlocks (Matrix.of fun i k => f (Fin.castAdd 3 k) (x (Fin.castAdd 3 i))) 0 0 (Matrix.of fun i k => f (Fin.natAdd 4 k) (x (Fin.natAdd 4 i)))).det = …
  rw [Matrix.det_fromBlocks_zero₂₁]; congr 1
  --> ⊢ (Matrix.of fun i k => f (Fin.castAdd 3 k) (x (Fin.castAdd 3 i))).det = D4 (f 0) (f 1) (f 2) (f 3) (x 0) (x 1) (x 2) (x 3)
  · rw [Matrix.det_succ_row_zero]; simp [Fin.sum_univ_four,Matrix.det_fin_three,Fin.succAbove,D4,D3]; ring
  --> ⊢ (Matrix.of fun i k => f (Fin.natAdd 4 k) (x (Fin.natAdd 4 i))).det = D3 (f 4) (f 5) (f 6) (x 4) (x 5) (x 6)
  · simp [Matrix.det_fin_three,D3]; /-> ⊢ f 4 (x 4) * f 5 (x 5) * f 6 (x 6) - f 4 (x 4) * f 6 (x 5) * f 5 (x 6) - f 5 (x 4) * f 4 (x 5) * f 6 (x 6) + f 5 (x 4) * f 6 (x 5) * f 4 (x 6) + f 6 (x 4) * f 4 (x 5) * f 5 (x 6) - f 6 (x 4) * f 5 (x 5) * f 4 (x 6) = f 4 (x 4) * (f 5 (x 5) * f 6 (x 6) - f 6 (x 5) * f 5 (x 6)) - f 5 (x 4) * (f 4 (x 5) * f 6 (x 6) - f 6 (x 5) * f 4 (x 6)) + f 6 (x 4) * (f 4 (x 5) * f 5 (x 6) - f 5 (x 5) * f 4 (x 6)) -/ ring
def VB (f : ℕ → Space → ℝ) (a b c d x y z : Space) := ∑ m ∈ range 8, D4 (f (upm m 0)) (f (upm m 1)) (f (upm m 2)) (f (upm m 3)) a b c d*D3 (f (upm m 4)) (f (upm m 5)) (f (upm m 6)) x y z
theorem VB_c (f a b c d x y z) : VB f a b c d x y z = VB f a b c d y z x := sc fun _ => by congr 1; unfold D3; ring
theorem D_f (p q r s t u v : Space → ℝ) (a b c d x y z : Space) : D4 p q r s a b c d*D3 t u v x y z-(D4 p q r s x b c d*D3 t u v a y z+D4 p q r s a x c d*D3 t u v b y z+D4 p q r s a b x d*D3 t u v c y z+D4 p q r s a b c x*D3 t u v d y z) = D5 p q r s t a b c d x*(u y*v z-v y*u z)-D5 p q r s u a b c d x*(t y*v z-v y*t z)+D5 p q r s v a b c d x*(t y*u z-u y*t z) := by
  simp only [D5,D3]; ring
theorem VB_f (f a b c d x y z) : VB f a b c d x y z = VB f x b c d a y z+VB f a x c d b y z+VB f a b x d c y z+VB f a b c x d y z := by
  have e1 (p q r s t) : D5 p q r s t a b c d x = -D5 t q r s p a b c d x := by simp only [D5,D4,D3]; ring
  have e2 (p q r s t) : D5 p q r s t a b c d x = -D5 p t r s q a b c d x := by simp only [D5,D4,D3]; ring
  have e3 (p q r s t) : D5 p q r s t a b c d x = -D5 p q t s r a b c d x := by simp only [D5,D4,D3]; ring
  rw [← sub_eq_zero]; simp only [VB,← sum_add_distrib,← sum_sub_distrib,D_f]
  simp [sum_range_succ,upm]; simp only [e1 (f 4) _ _ _ (f 0),e2 _ (f 5) _ _ (f 1),e3 _ _ (f 6) _ (f 2)]; ring
def usl (t m : ℕ) : Config 7 → ℝ := slater 4 fun i => u_f (uso t m i/2)
theorem uso2 (t m i) : uso t m i/2 = uo t (upm m i) := by unfold uso; /-> ⊢ (2 * uo t (upm m i) + if i < 4 then 0 else 1) / 2 = uo t (upm m i) -/ split_ifs <;> omega
def uψ (x : Config 7) := ∑ e ∈ range (uT*8), uc (e/8)*usl (e/8) (e%8) x
theorem uψ_spin : PureSpin 4 uψ := by
  have e (x) : uψ x = ∑ t ∈ range uT, uc t/√(Slater.count 7 4)*VB (fun i => u_f (uo t i)) (x 0) (x 1) (x 2) (x 3) (x 4) (x 5) (x 6) := by
    rw [uψ,sum_range_div_mod uT 8 fun t m => uc t*usl t m x]; simp only [VB,mul_sum,usl,sl_eq,uso2]; exact sc fun _ => sc fun _ => by simp; /-> x✝¹ x✝ : ℕ  ⊢ (long) -/ ring
  intro j hj x; simp only [e]; rw [sum_comm]; refine sc fun t => ?_
  --> j : Fin 7;  hj : 4 ≤ ↑j;  x : Fin 7 → Space;  t : ℕ
  --> ⊢ uc t / √(Slater.count 7 4) * VB (fun i => u_f (uo t i)) (x 0) (x 1) (x 2) (x 3) (x 4) (x 5) (x 6) = ∑ x_1 with ↑x_1 < 4, uc t / √(Slater.count 7 4) * VB (fun i => u_f (uo t i)) ((x ∘ ⇑(Equiv.swap x_1 j)) 0) ((x ∘ ⇑(Equiv.swap x_1 j)) 1) ((x ∘ ⇑(Equiv.swap x_1 j)) 2) ((x ∘ ⇑(Equiv.swap x_1 j)) 3) ((x ∘ ⇑(Equiv.swap x_1 j)) 4) ((x ∘ ⇑(Equiv.swap x_1 j)) 5) ((x ∘ ⇑(Equiv.swap x_1 j)) 6)
  rw [← mul_sum]; congr 1; rw [sum_filter,Fin.sum_univ_seven]
  obtain rfl|rfl|rfl : j = 4 ∨ j = 5 ∨ j = 6 := by omega
  all_goals simp [Equiv.swap_apply_def]
  --> ⊢ … = VB (fun i => u_f (uo t i)) (x 4) (x 1) (x 2) (x 3) (x 0) (x 5) (x 6) + VB (fun i => u_f (uo t i)) (x 0) (x 4) (x 2) (x 3) (x 1) (x 5) (x 6) + VB (fun i => u_f (uo t i)) (x 0) (x 1) (x 4) (x 3) (x 2) (x 5) (x 6) + VB (fun i => u_f (uo t i)) (x 0) (x 1) (x 2) (x 4) (x 3) (x 5) (x 6)
  · exact VB_f ..
  --> hj : 4 ≤ ↑5
  --> ⊢ … = VB (fun i => u_f (uo t i)) (x 5) (x 1) (x 2) (x 3) (x 4) (x 0) (x 6) + VB (fun i => u_f (uo t i)) (x 0) (x 5) (x 2) (x 3) (x 4) (x 1) (x 6) + VB (fun i => u_f (uo t i)) (x 0) (x 1) (x 5) (x 3) (x 4) (x 2) (x 6) + VB (fun i => u_f (uo t i)) (x 0) (x 1) (x 2) (x 5) (x 4) (x 3) (x 6)
  · simp only [VB_c _ _ _ _ _ (x 4)]; /-> ⊢ VB (fun i => u_f (uo t i)) (x 0) (x 1) (x 2) (x 3) (x 5) (x 6) (x 4) = VB (fun i => u_f (uo t i)) (x 5) (x 1) (x 2) (x 3) (x 0) (x 6) (x 4) + VB (fun i => u_f (uo t i)) (x 0) (x 5) (x 2) (x 3) (x 1) (x 6) (x 4) + VB (fun i => u_f (uo t i)) (x 0) (x 1) (x 5) (x 3) (x 2) (x 6) (x 4) + VB (fun i => u_f (uo t i)) (x 0) (x 1) (x 2) (x 5) (x 3) (x 6) (x 4) -/ exact VB_f ..
  --> hj : 4 ≤ ↑6
  --> ⊢ … = VB (fun i => u_f (uo t i)) (x 6) (x 1) (x 2) (x 3) (x 4) (x 5) (x 0) + VB (fun i => u_f (uo t i)) (x 0) (x 6) (x 2) (x 3) (x 4) (x 5) (x 1) + VB (fun i => u_f (uo t i)) (x 0) (x 1) (x 6) (x 3) (x 4) (x 5) (x 2) + VB (fun i => u_f (uo t i)) (x 0) (x 1) (x 2) (x 6) (x 4) (x 5) (x 3)
  · simp only [← VB_c _ _ _ _ _ _ (x 4) (x 5)]; /-> ⊢ VB (fun i => u_f (uo t i)) (x 0) (x 1) (x 2) (x 3) (x 6) (x 4) (x 5) = VB (fun i => u_f (uo t i)) (x 6) (x 1) (x 2) (x 3) (x 0) (x 4) (x 5) + VB (fun i => u_f (uo t i)) (x 0) (x 6) (x 2) (x 3) (x 1) (x 4) (x 5) + VB (fun i => u_f (uo t i)) (x 0) (x 1) (x 6) (x 3) (x 2) (x 4) (x 5) + VB (fun i => u_f (uo t i)) (x 0) (x 1) (x 2) (x 6) (x 3) (x 4) (x 5) -/ exact VB_f ..
def Kn (n : ℕ) (a : ℕ → ℕ) : CI.Vec := ket fun i : Fin n => a i
theorem ket_sg {n} (a : Fin n → ℕ) : ket a = (∏ i, ∏ j, if i < j then Numerics.cmp (a i) (a j) else 1) • basis (univ.image a) := by
  by_cases inj : Function.Injective a
  swap
  --> inj : ¬Function.Injective a
  · obtain ⟨i,j,l,e⟩ : ∃ i j, i < j ∧ a i = a j := by simp only [Function.Injective] at inj; push Not at inj; /-> inj : ∃ a₁ a₂, a a₁ = a a₂ ∧ a₁ ≠ a₂ -/ grind
    rw [prod_eq_zero (mem_univ i) (prod_eq_zero (mem_univ j) (by simp [l,e,Numerics.cmp])),zero_smul]
    --> ⊢ ket a = 0
    clear l e i j
    induction n with
    --> a : Fin 0 → ℕ
    | zero => exact absurd (Function.injective_of_subsingleton a) inj
    | succ n ih =>
      --> ih : ∀ (a : Fin n → ℕ), ¬Function.Injective a → ket a = 0;  a : Fin (n + 1) → ℕ
      rw [ket]; by_cases h : Function.Injective (Fin.tail a)
      --> h : Function.Injective (Fin.tail a)  ⊢ (cre (a 0)) (ket (Fin.tail a)) = 0
      · obtain ⟨t,-,e⟩ := ket_eq h
        --> t : ℝ;  e : ket (Fin.tail a) = t • basis (image (Fin.tail a) univ)
        rw [← Fin.cons_self_tail a,Fin.cons_injective_iff] at inj
        --> inj : ¬(a 0 ∉ Set.range (Fin.tail a) ∧ Function.Injective (Fin.tail a))
        rw [e,map_smul,cre_basis,if_pos (by simpa [h] using inj),smul_zero]
      --> h : ¬Function.Injective (Fin.tail a)  ⊢ (cre (a 0)) (ket (Fin.tail a)) = 0
      · rw [ih _ h,map_zero]
  --> inj : Function.Injective a
  induction n with
  --> a : Fin 0 → ℕ
  | zero => simp [ket]
  | succ n ih =>
    --> ih : ∀ (a : Fin n → ℕ), Function.Injective a → ket a = (∏ i, ∏ j, if i < j then Numerics.cmp (a i) (a j) else 1) • basis (image a univ)
    --> a : Fin (n + 1) → ℕ
    have h : Function.Injective (Fin.tail a) := inj.comp (Fin.succ_injective _)
    rw [ket,ih _ h,map_smul,cre_basis,if_neg (by simp [Fin.tail,inj.eq_iff]),smul_smul,phase,prod_image h.injOn,mul_comm]
    --> ⊢ ((∏ x, if Fin.tail a x < a 0 then -1 else 1) * ∏ i, ∏ j, if i < j then Numerics.cmp (Fin.tail a i) (Fin.tail a j) else 1) • basis (insert (a 0) (image (Fin.tail a) univ)) = …
    congr 1
    --> ⊢ ((∏ x, if Fin.tail a x < a 0 then -1 else 1) * ∏ i, ∏ j, if i < j then Numerics.cmp (Fin.tail a i) (Fin.tail a j) else 1) = ∏ i, ∏ j, if i < j then Numerics.cmp (a i) (a j) else 1
    · simp only [Fin.prod_univ_succ,Fin.not_lt_zero,if_false,Fin.succ_pos,if_true,one_mul,Fin.succ_lt_succ_iff,Fin.tail]
      --> ⊢ ((∏ x, if a x.succ < a 0 then -1 else 1) * ∏ i, ∏ j, if i < j then Numerics.cmp (a i.succ) (a j.succ) else 1) = (∏ x, Numerics.cmp (a 0) (a x.succ)) * ∏ i, ∏ j, if i < j then Numerics.cmp (a i.succ) (a j.succ) else 1
      congr 1; refine prod_congr rfl fun i _ => ?_
      --> i : Fin n;  x✝ : i ∈ univ  ⊢ (if a i.succ < a 0 then -1 else 1) = Numerics.cmp (a 0) (a i.succ)
      have := inj.ne i.succ_ne_zero; change (if a i.succ < a 0 then (-1:ℝ) else 1) = _; unfold Numerics.cmp; /-> this : a i.succ ≠ a 0  ⊢ (if a i.succ < a 0 then -1 else 1) = if a 0 < a i.succ then 1 else if a i.succ < a 0 then -1 else 0 -/ split_ifs <;> first | omega | simp
    --> ⊢ basis (insert (a 0) (image (Fin.tail a) univ)) = basis (image a univ)
    · congr 1; ext; /-> ⊢ a✝ ∈ insert (a 0) (image (Fin.tail a) univ) ↔ a✝ ∈ image a univ -/ simp [Fin.exists_fin_succ,Fin.tail,eq_comm]
def Good (M n : ℕ) (a : ℕ → ℕ) := ∀ i < n, a i < M ∧ ∀ j < i, a j < a i
def enc (n : ℕ) (a : ℕ → ℕ) := ∑ k ∈ range n, a k*128^k
section
variable {M n : ℕ} {a e : ℕ → ℕ}
theorem Good.sm (h : Good M n a) : StrictMono fun i : Fin n => a i := fun i j l => (h j j.2).2 i l
theorem Good.K (h : Good M n a) : Kn n a = basis (univ.image fun i : Fin n => a i) := by
  rw [Kn,ket_sg,prod_eq_one,one_smul]; refine fun i _ => prod_eq_one fun j _ => ?_
  --> i : Fin n;  x✝¹ : i ∈ univ;  j : Fin n;  x✝ : j ∈ univ
  --> ⊢ (if i < j then Numerics.cmp (a ↑i) (a ↑j) else 1) = 1
  split_ifs with l; simp [Numerics.cmp,h.sm l]; /-> l : ¬i < j  ⊢ 1 = 1 -/ rfl
theorem Good.s (h : Good M (n+1) a) (i) : Good M n fun j => a (sab i j) := fun j hj => by
  have := h (sab i j) (by unfold sab; grind)
  exact ⟨this.1,fun k _ => this.2 _ (by unfold sab; grind)⟩
theorem enc_inj (hM : M ≤ 128) (h : Good M n a) (k : Good M n e) : enc n a = enc n e ↔ (fun i : Fin n => a i) = fun i : Fin n => e i := by
  have := finFunctionFinEquiv.apply_eq_iff_eq (x := fun i : Fin n => (⟨a i,(h i i.2).1.trans_le hM⟩ : Fin 128)) (y := fun i => ⟨e i,(k i i.2).1.trans_le hM⟩)
  --> this : ((finFunctionFinEquiv fun i => ⟨a ↑i, ⋯⟩) = finFunctionFinEquiv fun i => ⟨e ↑i, ⋯⟩) ↔ (fun i => ⟨a ↑i, ⋯⟩) = fun i => ⟨e ↑i, ⋯⟩
  rw [Fin.ext_iff,finFunctionFinEquiv_apply,finFunctionFinEquiv_apply] at this
  --> this : ∑ i, ↑⟨a ↑i, ⋯⟩ * 128 ^ ↑i = ∑ i, ↑⟨e ↑i, ⋯⟩ * 128 ^ ↑i ↔ (fun i => ⟨a ↑i, ⋯⟩) = fun i => ⟨e ↑i, ⋯⟩
  simpa [enc,sum_range,funext_iff] using this
theorem dotK (hM : M ≤ 128) (h : Good M n a) (k : Good M n e) : dot M (Kn n a) (Kn n e) = if enc n a = enc n e then 1 else 0 := by
  rw [h.K,k.K,dot_basis (image_subset_iff.2 fun (i : Fin n) _ => mem_range.2 (h i i.2).1),basis,Pi.single_apply]
  --> ⊢ (if image (fun i => a ↑i) univ = image (fun i => e ↑i) univ then 1 else 0) = if enc n a = enc n e then 1 else 0
  refine if_congr ?_ rfl rfl
  --> ⊢ image (fun i => a ↑i) univ = image (fun i => e ↑i) univ ↔ enc n a = enc n e
  rw [enc_inj hM h k,← h.sm.range_inj k.sm,← coe_inj]; /-> ⊢ ↑(image (fun i => a ↑i) univ) = ↑(image (fun i => e ↑i) univ) ↔ (Set.range fun i => a ↑i) = Set.range fun i => e ↑i -/ simp
theorem sab_eq (i : Fin (n+1)) (j : Fin n) : (i.succAbove j).1 = sab i j := by
  simp [Fin.succAbove,sab,Fin.lt_def,apply_ite Fin.val]
theorem annK (h : Good M (n+1) a) (L : ℕ → CI.Vec →ₗ[ℝ] ℝ) : ∑ p ∈ range M, L p (ann p (Kn (n+1) a)) = ∑ i ∈ range (n+1), (-1)^i*L (a i) (Kn n fun j => a (sab i j)) := by
  simp only [Kn,ann_ket,map_sum]; rw [sum_comm,sum_range]; refine sc fun i => ?_
  --> i : Fin (n + 1)
  --> ⊢ ∑ x ∈ range M, (L x) (if x = a ↑i then (-1) ^ ↑i • ket ((fun i => a ↑i) ∘ i.succAbove) else 0) = (-1) ^ ↑i * (L (a ↑i)) (ket fun i_1 => a (sab ↑i ↑i_1))
  simp [apply_ite (L _),(h i i.2).1,Function.comp_def,sab_eq]
theorem annB (h : Good M (n+1) a) (k : Good M (n+1) e) (B : ℕ → ℕ → LinearMap.BilinForm ℝ CI.Vec) : ∑ p ∈ range M, ∑ q ∈ range M, B p q (ann p (Kn (n+1) a)) (ann q (Kn (n+1) e)) = ∑ i ∈ range (n+1), ∑ j ∈ range (n+1), sgn ((i+j)%2)*B (a i) (e j) (Kn n fun l => a (sab i l)) (Kn n fun l => e (sab j l)) := by
  rw [sc fun p => annK k fun q => B p q _,sum_comm]; conv_rhs => rw [sum_comm]
  --> ⊢ ∑ y ∈ range (n + 1), ∑ x ∈ range M, (-1) ^ y * ((B x (e y)) ((ann x) (Kn (n + 1) a))) (Kn n fun j => e (sab y j)) = ∑ y ∈ range (n + 1), ∑ x ∈ range (n + 1), sgn ((x + y) % 2) * ((B (a x) (e y)) (Kn n fun l => a (sab x l))) (Kn n fun l => e (sab y l))
  refine sc fun j => ?_
  --> j : ℕ
  --> ⊢ ∑ x ∈ range M, (-1) ^ j * ((B x (e j)) ((ann x) (Kn (n + 1) a))) (Kn n fun j_1 => e (sab j j_1)) = ∑ x ∈ range (n + 1), sgn ((x + j) % 2) * ((B (a x) (e j)) (Kn n fun l => a (sab x l))) (Kn n fun l => e (sab j l))
  rw [← mul_sum]; erw [annK h fun p => (B p (e j)).flip _]; rw [mul_sum]; refine sc fun i => ?_
  --> i : ℕ
  --> ⊢ (-1) ^ j * ((-1) ^ i * ((B (a i) (e j)).flip (Kn n fun j_1 => e (sab j j_1))) (Kn n fun j => a (sab i j))) = sgn ((i + j) % 2) * ((B (a i) (e j)) (Kn n fun l => a (sab i l))) (Kn n fun l => e (sab j l))
  have : sgn ((i+j)%2) = (-1)^(i+j) := by simp [sgn,neg_one_pow_eq_ite,Nat.even_iff]
  simp [this]; /-> ⊢ (-1) ^ j * ((-1) ^ i * ((B (a i) (e j)) (Kn n fun j => a (sab i j))) (Kn n fun j_1 => e (sab j j_1))) = (-1) ^ (i + j) * ((B (a i) (e j)) (Kn n fun j => a (sab i j))) (Kn n fun j_1 => e (sab j j_1)) -/ ring
def cnt (n : ℕ) (a e : ℕ → ℕ) := ∑ k ∈ range n, ∑ i ∈ range n, if a i = e k then 1 else 0
theorem cnt_s {i k} (hi : i < n+1) (hk : k < n+1) : cnt n (fun j => a (sab i j)) (fun j => e (sab k j)) ≤ cnt (n+1) a e := by
  have l {i} (hi : i < n+1) (F : ℕ → ℕ) : ∑ j ∈ range n, F (sab i j) ≤ ∑ j ∈ range (n+1), F j := by
    rw [sum_range,sum_range,Fin.sum_univ_succAbove _ ⟨i,hi⟩]; /-> ⊢ ∑ i_1, F (sab i ↑i_1) ≤ F ↑⟨i, hi⟩ + ∑ i_1, F ↑(⟨i, hi⟩.succAbove i_1) -/ simp [sab_eq]
  exact le_trans (sum_le_sum fun j _ => l hi fun i => if a i = e (sab k j) then 1 else 0) (l hk fun k => ∑ i ∈ range (n+1), if a i = e k then 1 else 0)
theorem cnt_e (hM : M ≤ 128) (h : Good M n a) (k : Good M n e) (q : enc n a = enc n e) : n ≤ cnt n a e := by
  rw [enc_inj hM h k] at q
  --> q : (fun i => a ↑i) = fun i => e ↑i
  refine le_trans (by simp) (sum_le_sum (f := fun _ => 1) fun j hj => le_trans ?_ (single_le_sum (by simp) hj))
  --> j : ℕ;  hj : j ∈ range n  ⊢ 1 ≤ if a j = e j then 1 else 0
  have : a j = e j := congrFun q ⟨j,mem_range.1 hj⟩
  simp [this]
end
theorem G.nuc (g h : G) : form₁ vn g.f h.f = glv g.a h.a (g.d h)-∑ a ∈ range 3, nZ a*g.K h*(2*Real.pi/(g.mul h).a*boys 0 ((g.mul h).a*‖(g.mul h).c-nP a‖^2)) := by
  rw [g.green vn_w h.trial,ic (g := fun p => g.t p*h.f p-∑ a ∈ range 3, nZ a*g.K h*(1/‖p-nP a‖*(g.mul h).f p)) fun p => by
    --> p : Space
    --> ⊢ (g.t p + vn p * g.f p) * h.f p = g.t p * h.f p - ∑ a ∈ range 3, nZ a * g.K h * (1 / ‖p - nP a‖ * (g.mul h).f p)
    rw [add_mul,mul_assoc,G.fmul,vn,neg_mul,sum_mul,sub_eq_add_neg]; congr 2; /-> ⊢ ∑ i ∈ range 3, nZ i / ‖p - nP i‖ * (g.K h * (g.mul h).f p) = … -/ exact sc fun _ => by ring]
  --> ⊢ ∫ (x : Space), g.t x * h.f x - ∑ a ∈ range 3, nZ a * g.K h * (1 / ‖x - nP a‖ * (g.mul h).f x) = …
  splitI; rw [G.lv]; /-> ⊢ glv g.a h.a (g.d h) - ∑ x ∈ range 3, nZ x * g.K h * ∫ (a : Space), 1 / ‖a - nP x‖ * (g.mul h).f a = … -/ simp only [G.fh,hermiteGauss_coulomb (G.pos _),hc0]
def EL (u v : CI.Vec) := element (2*u_M) (·%2) 0 (fun p q => uh (p/2) (q/2)) (fun p q r s => u_g (p/2) (q/2) (r/2) (s/2)) u v
theorem uh_eq (p q) : form₁ vn (u_f p) (u_f q) = uh p q := by
  unfold u_f combine; rw [form₁_sum_sum vn_w _ _ _ _ (fun _ _ => G.trial _) (fun _ _ => G.trial _)]; simp only [G.nuc,nsq]; /-> ⊢ ∑ x ∈ range u_N, ∑ x_1 ∈ range u_N, u_U p x * (glv (u_G x).a (u_G x_1).a ((u_G x).d (u_G x_1)) - ∑ x_2 ∈ range 3, nZ x_2 * (u_G x).K (u_G x_1) * (2 * Real.pi / ((u_G x).mul (u_G x_1)).a * boys 0 (((u_G x).mul (u_G x_1)).a * dd (((u_G x).mul (u_G x_1)).c.ofLp 0 - (nP x_2).ofLp 0) (((u_G x).mul (u_G x_1)).c.ofLp 1 - (nP x_2).ofLp 1) (((u_G x).mul (u_G x_1)).c.ofLp 2 - (nP x_2).ofLp 2)))) * u_U q x_1 = uh p q -/ rfl
theorem EL_s (u v) : EL u v = EL v u := by
  simp only [EL,element,zero_mul]; congr 2
  --> ⊢ ∑ x ∈ range (2 * u_M), ∑ x_1 ∈ range (2 * u_M), (if x % 2 = x_1 % 2 then uh (x / 2) (x_1 / 2) else 0) * ((dot (2 * u_M)) ((ann x) u)) ((ann x_1) v) = ∑ x ∈ range (2 * u_M), ∑ x_1 ∈ range (2 * u_M), (if x % 2 = x_1 % 2 then uh (x / 2) (x_1 / 2) else 0) * ((dot (2 * u_M)) ((ann x) v)) ((ann x_1) u)
  · rw [sum_comm]; /-> ⊢ ∑ y ∈ range (2 * u_M), ∑ x ∈ range (2 * u_M), (if x % 2 = y % 2 then uh (x / 2) (y / 2) else 0) * ((dot (2 * u_M)) ((ann x) u)) ((ann y) v) = … -/ exact sc fun p => sc fun q => by rw [dot_comm,← uh_eq,form₁_comm,uh_eq]; /-> p q : ℕ  ⊢ (if q % 2 = p % 2 then uh (p / 2) (q / 2) else 0) * ((dot (2 * u_M)) ((ann p) v)) ((ann q) u) = (if p % 2 = q % 2 then uh (p / 2) (q / 2) else 0) * ((dot (2 * u_M)) ((ann p) v)) ((ann q) u) -/ simp only [eq_comm]
  · rw [sum_comm]; refine sc fun p => sc fun q => ?_
    --> p q : ℕ
    --> ⊢ ∑ x ∈ range (2 * u_M), ∑ x_1 ∈ range (2 * u_M), (if q % 2 = p % 2 ∧ x % 2 = x_1 % 2 then u_g (q / 2) (p / 2) (x / 2) (x_1 / 2) else 0) * ((dot (2 * u_M)) ((ann x) ((ann q) u))) ((ann x_1) ((ann p) v)) = ∑ x ∈ range (2 * u_M), ∑ x_1 ∈ range (2 * u_M), (if p % 2 = q % 2 ∧ x % 2 = x_1 % 2 then u_g (p / 2) (q / 2) (x / 2) (x_1 / 2) else 0) * ((dot (2 * u_M)) ((ann x) ((ann p) v))) ((ann x_1) ((ann q) u))
    rw [sum_comm]; refine sc fun r => sc fun s => ?_
    --> r s : ℕ
    --> ⊢ (if q % 2 = p % 2 ∧ s % 2 = r % 2 then u_g (q / 2) (p / 2) (s / 2) (r / 2) else 0) * ((dot (2 * u_M)) ((ann s) ((ann q) u))) ((ann r) ((ann p) v)) = (if p % 2 = q % 2 ∧ r % 2 = s % 2 then u_g (p / 2) (q / 2) (r / 2) (s / 2) else 0) * ((dot (2 * u_M)) ((ann r) ((ann p) v))) ((ann s) ((ann q) u))
    rw [dot_comm]; /-> ⊢ … * … = (if p % 2 = q % 2 ∧ r % 2 = s % 2 then u_g (p / 2) (q / 2) (r / 2) (s / 2) else 0) * ((dot (2 * u_M)) ((ann r) ((ann p) v))) ((ann s) ((ann q) u)) -/ simp only [eq_comm,u_g,max_comm,min_comm]
variable (H : OrbU.Facts) (U : Up.Facts)
include U
theorem uterm_eq {d e} (hd : d < uK) (he : e < uK) : uterm d e = EL (Kn 7 (dO d)) (Kn 7 (dO e))*dco e := by
  have hM : 2*u_M ≤ 128 := by have := U.1; /-> this : u_M ≤ 64 -/ omega
  have a : Good (2*u_M) 7 (dO d) := U.2.2.1 d hd
  have b : Good (2*u_M) 7 (dO e) := U.2.2.1 e he
  have : EL (Kn 7 (dO d)) (Kn 7 (dO e)) = ∑ i ∈ range 7, ∑ k ∈ range 7, (if co1 d i = co1 e k then sgn ((i+k)%2)*uhs (dO d i) (dO e k) else 0)+(∑ i ∈ range 7, ∑ k ∈ range 7, sgn ((i+k)%2)*∑ j ∈ range 6, ∑ l ∈ range 6, if co2 d i j = co2 e k l then sgn ((j+l)%2)*ugs (dO d i) (dO e k) (dO d (sab i j)) (dO e (sab k l)) else 0)/2 := by
    simp only [EL,element,zero_mul,zero_add]; refine congrArg₂ _ ?_ (congrArg (·/2) ?_)
    --> ⊢ ∑ x ∈ range (2 * u_M), ∑ x_1 ∈ range (2 * u_M), (if x % 2 = x_1 % 2 then uh (x / 2) (x_1 / 2) else 0) * ((dot (2 * u_M)) ((ann x) (Kn 7 (dO d)))) ((ann x_1) (Kn 7 (dO e))) = ∑ i ∈ range 7, …
    · have := annB a b fun p q => uhs p q • dot (2*u_M)
      --> this : ∑ p ∈ range (2 * u_M), ∑ q ∈ range (2 * u_M), ((uhs p q • dot (2 * u_M)) ((ann p) (Kn (6 + 1) (dO d)))) ((ann q) (Kn (6 + 1) (dO e))) = ∑ i ∈ range (6 + 1), ∑ j ∈ range (6 + 1), sgn ((i + j) % 2) * ((uhs (dO d i) (dO e j) • dot (2 * u_M)) (Kn 6 fun l => dO d (sab i l))) (Kn 6 fun l => dO e (sab j l))
      simp only [LinearMap.smul_apply,smul_eq_mul,dotK hM (a.s _) (b.s _),mul_ite,mul_one,mul_zero] at this
      --> this : ∑ x ∈ range (2 * u_M), ∑ x_1 ∈ range (2 * u_M), uhs x x_1 * ((dot (2 * u_M)) ((ann x) (Kn (6 + 1) (dO d)))) ((ann x_1) (Kn (6 + 1) (dO e))) = ∑ x ∈ range (6 + 1), ∑ x_1 ∈ range (6 + 1), if (enc 6 fun l => dO d (sab x l)) = enc 6 fun l => dO e (sab x_1 l) then sgn ((x + x_1) % 2) * uhs (dO d x) (dO e x_1) else 0
      exact this
    --> ⊢ ∑ x ∈ range (2 * u_M), ∑ x_1 ∈ range (2 * u_M), ∑ x_2 ∈ range (2 * u_M), ∑ x_3 ∈ range (2 * u_M), (if x % 2 = x_1 % 2 ∧ x_2 % 2 = x_3 % 2 then u_g (x / 2) (x_1 / 2) (x_2 / 2) (x_3 / 2) else 0) * ((dot (2 * u_M)) ((ann x_2) ((ann x) (Kn 7 (dO d))))) ((ann x_3) ((ann x_1) (Kn 7 (dO e)))) = ∑ i ∈ range 7, …
    · have := annB a b fun p q => ∑ r ∈ range (2*u_M), ∑ s ∈ range (2*u_M), ugs p q r s • (dot (2*u_M)).compl₁₂ (ann r) (ann s)
      simp only [LinearMap.sum_apply,LinearMap.smul_apply,smul_eq_mul,LinearMap.compl₁₂_apply] at this
      refine this.trans (sc fun i => sc fun k => congrArg _ ?_)
      --> i k : ℕ
      --> ⊢ ∑ d_1 ∈ range (2 * u_M), ∑ d_2 ∈ range (2 * u_M), ugs (dO d i) (dO e k) d_1 d_2 * ((dot (2 * u_M)) ((ann d_1) (Kn 6 fun l => dO d (sab i l)))) ((ann d_2) (Kn 6 fun l => dO e (sab k l))) = …
      have := annB (a.s i) (b.s k) fun r s => ugs (dO d i) (dO e k) r s • dot (2*u_M)
      --> this : ∑ p ∈ range (2 * u_M), ∑ q ∈ range (2 * u_M), ((ugs (dO d i) (dO e k) p q • dot (2 * u_M)) ((ann p) (Kn (5 + 1) fun j => dO d (sab i j)))) ((ann q) (Kn (5 + 1) fun j => dO e (sab k j))) = ∑ i_1 ∈ range (5 + 1), ∑ j ∈ range (5 + 1), sgn ((i_1 + j) % 2) * ((ugs (dO d i) (dO e k) (dO d (sab i i_1)) (dO e (sab k j)) • dot (2 * u_M)) (Kn 5 fun l => dO d (sab i (sab i_1 l)))) (Kn 5 fun l => dO e (sab k (sab j l)))
      simp only [LinearMap.smul_apply,smul_eq_mul,dotK hM ((a.s _).s _) ((b.s _).s _),mul_ite,mul_one,mul_zero] at this
      --> this : ∑ x ∈ range (2 * u_M), ∑ x_1 ∈ range (2 * u_M), ugs (dO d i) (dO e k) x x_1 * ((dot (2 * u_M)) ((ann x) …)) ((ann x_1) …) = ∑ x ∈ range (5 + 1), ∑ x_1 ∈ range (5 + 1), if (enc 5 fun l => dO d (sab i (sab x l))) = enc 5 fun l => dO e (sab k (sab x_1 l)) then sgn ((x + x_1) % 2) * ugs (dO d i) (dO e k) (dO d (sab i x)) (dO e (sab k x_1)) else 0
      exact this
  rw [this]; clear this
  --> ⊢ uterm d e = ((∑ i ∈ range 7, ∑ k ∈ range 7, if co1 d i = co1 e k then sgn ((i + k) % 2) * uhs (dO d i) (dO e k) else 0) + (∑ i ∈ range 7, ∑ k ∈ range 7, sgn ((i + k) % 2) * ∑ j ∈ range 6, ∑ l ∈ range 6, if co2 d i j = co2 e k l then sgn ((j + l) % 2) * ugs (dO d i) (dO e k) (dO d (sab i j)) (dO e (sab k l)) else 0) / 2) * dco e
  have z1 (h : ucn d e < 6) (F : ℕ → ℕ → ℝ) : ∑ i ∈ range 7, ∑ k ∈ range 7, (if co1 d i = co1 e k then F i k else 0) = 0 :=
    sum_eq_zero fun i hi => sum_eq_zero fun k hk => if_neg fun q => h.not_ge ((cnt_e hM (a.s i) (b.s k) q).trans (cnt_s (a := dO d) (e := dO e) (mem_range.1 hi) (mem_range.1 hk)))
  unfold uterm; split_ifs with h
  --> h : ucn d e < 5
  --> ⊢ 0 = ((∑ i ∈ range 7, ∑ k ∈ range 7, if co1 d i = co1 e k then sgn ((i + k) % 2) * uhs (dO d i) (dO e k) else 0) + (∑ i ∈ range 7, ∑ k ∈ range 7, sgn ((i + k) % 2) * ∑ j ∈ range 6, ∑ l ∈ range 6, if co2 d i j = co2 e k l then sgn ((j + l) % 2) * ugs (dO d i) (dO e k) (dO d (sab i j)) (dO e (sab k l)) else 0) / 2) * dco e
  · rw [z1 (by omega),sum_eq_zero]; /-> ⊢ 0 = (0 + 0 / 2) * dco e -/ · simp
    --> ⊢ ∀ x ∈ range 7, (∑ k ∈ range 7, sgn ((x + k) % 2) * ∑ j ∈ range 6, ∑ l ∈ range 6, if co2 d x j = co2 e k l then sgn ((j + l) % 2) * ugs (dO d x) (dO e k) (dO d (sab x j)) (dO e (sab k l)) else 0) = 0
    exact fun i hi => sum_eq_zero fun k hk => mul_eq_zero_of_right _ (sum_eq_zero fun j hj => sum_eq_zero fun l hl => if_neg fun q => h.not_ge ((cnt_e hM ((a.s i).s j) ((b.s k).s l) q).trans ((cnt_s (a := fun j => dO d (sab i j)) (e := fun j => dO e (sab k j)) (mem_range.1 hj) (mem_range.1 hl)).trans (cnt_s (a := dO d) (e := dO e) (mem_range.1 hi) (mem_range.1 hk)))))
  --> h : ¬ucn d e < 5  ⊢ uel d e * dco e = …
  refine congrArg (·*_) (congrArg₂ _ ?_ (congrArg (·/(2:ℝ)) (sc fun i => sc fun k => ?_)))
  --> ⊢ (if ucn d e < 6 then 0 else ∑ i ∈ range 7, …) = ∑ i ∈ range 7, ∑ k ∈ range 7, if co1 d i = co1 e k then sgn ((i + k) % 2) * uhs (dO d i) (dO e k) else 0
  · exact ite_eq_right_iff.2 fun h => (z1 h _).symm
  --> i k : ℕ
  --> ⊢ (if (∑ j ∈ range 6, ∑ l ∈ range 6, if co2 d i j = co2 e k l then 1 else 0) = 0 then 0 else …) = sgn ((i + k) % 2) * ∑ j ∈ range 6, ∑ l ∈ range 6, if co2 d i j = co2 e k l then sgn ((j + l) % 2) * ugs (dO d i) (dO e k) (dO d (sab i j)) (dO e (sab k l)) else 0
  · refine ite_eq_right_iff.2 fun h => (mul_eq_zero_of_right _ (sum_eq_zero fun j hj => sum_eq_zero fun l hl => if_neg ?_)).symm
    --> h : (∑ j ∈ range 6, ∑ l ∈ range 6, if co2 d i j = co2 e k l then 1 else 0) = 0;  j : ℕ
    --> hj : j ∈ range 6;  l : ℕ;  hl : l ∈ range 6  ⊢ ¬co2 d i j = co2 e k l
    simpa using sum_eq_zero_iff.1 (sum_eq_zero_iff.1 h j hj) l hl
theorem uvec : ∑ e ∈ range (uT*8), uc (e/8) • Kn 7 (uso (e/8) (e%8)) = ∑ d ∈ range uK, dco d • Kn 7 (dO d) := by
  have A := U.2.2.2.1
  --> A : ∀ e < uT * 8, uix e < uK ∧ ulo (uix e) ≤ e ∧ e < ulo (uix e) + uln (uix e) ∧ (usg e = 0 ∨ ∀ i < 7, (∏ j ∈ range 7, if uso (e / 8) (e % 8) i = dO (uix e) j then 0 else 1) = 0 ∧ (∏ j ∈ range 7, if uso (e / 8) (e % 8) j = dO (uix e) i then 0 else 1) = 0)
  have c (d) : dco d = ∑ e ∈ range (uT*8) with uix e = d, uc (e/8)*usg e := by
    rw [dco,← sum_filter]; /-> ⊢ ∑ a ∈ range (uln d) with uix (ulo d + a) = d ∧ ulo d + a < uT * 8, uc ((ulo d + a) / 8) * usg (ulo d + a) = … -/ apply sum_nbij' (ulo d+·) (·-ulo d) <;> simp <;> intro e <;> have := A e <;> grind
  rw [← sum_fiberwise_of_maps_to (t := range uK) (g := uix) fun e he => mem_range.2 (A e (mem_range.1 he)).1]
  --> ⊢ ∑ j ∈ range uK, ∑ i ∈ range (uT * 8) with uix i = j, uc (i / 8) • Kn 7 (uso (i / 8) (i % 8)) = ∑ d ∈ range uK, dco d • Kn 7 (dO d)
  refine sr fun d hd => ?_
  --> d : ℕ;  hd : d < uK
  --> ⊢ ∑ i ∈ range (uT * 8) with uix i = d, uc (i / 8) • Kn 7 (uso (i / 8) (i % 8)) = dco d • Kn 7 (dO d)
  rw [c,sum_smul]; refine sum_congr rfl fun e he => ?_
  --> e : ℕ;  he : e ∈ {e ∈ range (uT * 8) | uix e = d}
  --> ⊢ uc (e / 8) • Kn 7 (uso (e / 8) (e % 8)) = (uc (e / 8) * usg e) • Kn 7 (dO d)
  rw [mem_filter] at he; obtain ⟨he,rfl⟩ := he
  --> he : e ∈ range (uT * 8);  hd : uix e < uK
  --> ⊢ uc (e / 8) • Kn 7 (uso (e / 8) (e % 8)) = (uc (e / 8) * usg e) • Kn 7 (dO (uix e))
  rw [mul_smul,Good.K (U.2.2.1 _ hd),Kn,ket_sg]; congr 1
  --> ⊢ (∏ i, ∏ j, if i < j then Numerics.cmp (uso (e / 8) (e % 8) ↑i) (uso (e / 8) (e % 8) ↑j) else 1) • basis (image (fun i => uso (e / 8) (e % 8) ↑i) univ) = usg e • basis (image (fun i => dO (uix e) ↑i) univ)
  trans usg e • basis (univ.image fun i : Fin 7 => uso (e/8) (e%8) i)
  --> ⊢ … = usg e • basis (image (fun i => uso (e / 8) (e % 8) ↑i) univ)
  · simp only [usg,prod_range,Fin.lt_def]
  --> ⊢ usg e • … = …
  rcases (A e (mem_range.1 he)).2.2.2 with h | h
  --> h : usg e = 0
  · simp [h]
  --> h : ∀ i < 7, (∏ j ∈ range 7, if uso (e / 8) (e % 8) i = dO (uix e) j then 0 else 1) = 0 ∧ (∏ j ∈ range 7, if uso (e / 8) (e % 8) j = dO (uix e) i then 0 else 1) = 0
  congr 2; simp only [prod_eq_zero_iff,mem_range,ite_eq_left_iff,one_ne_zero,imp_false,not_not] at h
  --> h : ∀ i < 7, (∃ a < 7, uso (e / 8) (e % 8) i = dO (uix e) a) ∧ ∃ a < 7, uso (e / 8) (e % 8) a = dO (uix e) i
  --> ⊢ image (fun i => uso (e / 8) (e % 8) ↑i) univ = image (fun i => dO (uix e) ↑i) univ
  ext p; simp only [mem_image,mem_univ,true_and]; constructor <;> rintro ⟨i,rfl⟩
  --> i : Fin 7  ⊢ ∃ a, dO (uix e) ↑a = uso (e / 8) (e % 8) ↑i
  · obtain ⟨j,hj,q⟩ := (h i i.2).1; /-> j : ℕ;  hj : j < 7;  q : uso (e / 8) (e % 8) ↑i = dO (uix e) j -/ exact ⟨⟨j,hj⟩,q.symm⟩
  --> i : Fin 7  ⊢ ∃ a, uso (e / 8) (e % 8) ↑a = dO (uix e) ↑i
  · obtain ⟨j,hj,q⟩ := (h i i.2).2; /-> j : ℕ;  hj : j < 7;  q : uso (e / 8) (e % 8) j = dO (uix e) ↑i -/ exact ⟨⟨j,hj⟩,q⟩
include H
theorem upper : Regular states ∧ ∀ E, uEn/uNo+Enn < E → quantity < E := by
  have hM : 2*u_M ≤ 128 := by have := U.1; omega
  have tr (t m) : Trial (usl t m) := trial_slater fun _ => u_ft _
  have lt {e} (he : e ∈ range (uT*8)) (m) (i : Fin 7) : uo (e/8) (upm m i) < u_M := (U.2.1 _ (by rw [mem_range] at he; omega)).1 _ (by unfold upm; /-> e : ℕ;  he : e ∈ range (uT * 8);  m : ℕ;  i : Fin 7  ⊢ (if ↑i = 3 ∨ m / 2 ^ (↑i % 4) % 2 = 0 then ↑i else (↑i + 4) % 8) < 7 -/ split_ifs <;> omega)
  have li {e} (he : e ∈ range (uT*8)) : Lists (2*u_M) 4 (·%2) fun i : Fin 7 => uso (e/8) (e%8) i := by
    constructor <;> intro i <;> have := lt he (e%8) i <;> simp only [uso] <;> split_ifs <;> omega
  set v := ∑ d ∈ range uK, dco d • Kn 7 (dO d) with hv
  have el {B c h g} (E : Elements (N := 7) B c h g) : B uψ uψ = element (2*u_M) (·%2) c (fun p q => h (u_f (p/2)) (u_f (q/2))) (fun p q r s => g (u_f (p/2)*u_f (q/2)) (u_f (r/2)*u_f (s/2))) v v := by
    rw [hv,← uvec U,element_sum]
    --> ⊢ B uψ uψ = ∑ i ∈ range (uT * 8), ∑ j ∈ range (uT * 8), uc (i / 8) * element (2 * u_M) (fun x => x % 2) c … … (Kn 7 (uso (i / 8) (i % 8))) (Kn 7 (uso (j / 8) (j % 8))) * uc (j / 8)
    refine (E.sums _ _ _ _ _ (fun _ _ => tr _ _) fun _ _ => tr _ _).trans (sum_congr rfl fun d hd => sum_congr rfl fun e he => ?_)
    --> d : ℕ;  hd : d ∈ range (uT * 8);  e : ℕ;  he : e ∈ range (uT * 8)
    --> ⊢ uc (d / 8) * B (usl (d / 8) (d % 8)) (usl (e / 8) (e % 8)) * uc (e / 8) = uc (d / 8) * element (2 * u_M) (fun x => x % 2) c … … (Kn 7 (uso (d / 8) (d % 8))) (Kn 7 (uso (e / 8) (e % 8))) * uc (e / 8)
    congr 2; /-> ⊢ B (usl (d / 8) (d % 8)) (usl (e / 8) (e % 8)) = element (2 * u_M) (fun x => x % 2) c (fun p q => h (u_f (p / 2)) (u_f (q / 2))) (fun p q r s => g (u_f (p / 2) * u_f (q / 2)) (u_f (r / 2) * u_f (s / 2))) (Kn 7 (uso (d / 8) (d % 8))) (Kn 7 (uso (e / 8) (e % 8))) -/ exact element_ket E (.interleave (φ := fun _ => u_f) fun _ _ => u_on H) (li hd) (li he)
  have N : dot (2*u_M) v v = uNo := by
    have m : StrictMonoOn co0 (Set.Iic (uK-1)) := strictMonoOn_Iic_of_lt_succ U.2.2.2.2.1
    simp only [hv,map_sum,map_smul,LinearMap.sum_apply,LinearMap.smul_apply,smul_eq_mul]
    --> ⊢ ∑ x ∈ range uK, dco x * ∑ x_1 ∈ range uK, dco x_1 * ((dot (2 * u_M)) (Kn 7 (dO x_1))) (Kn 7 (dO x)) = uNo
    refine sr fun d hd => congrArg _ ?_
    --> d : ℕ;  hd : d < uK  ⊢ ∑ x ∈ range uK, dco x * ((dot (2 * u_M)) (Kn 7 (dO x))) (Kn 7 (dO d)) = dco d
    rw [sr (g := fun e => if e = d then dco e else 0) fun e he => ?_]; /-> ⊢ (∑ i ∈ range uK, if i = d then dco i else 0) = dco d -/ · simp [hd]
    --> e : ℕ;  he : e < uK
    --> ⊢ dco e * ((dot (2 * u_M)) (Kn 7 (dO e))) (Kn 7 (dO d)) = if e = d then dco e else 0
    rw [dotK hM (U.2.2.1 _ he) (U.2.2.1 _ hd),mul_ite,mul_one,mul_zero]
    --> ⊢ (if enc 7 (dO e) = enc 7 (dO d) then dco e else 0) = if e = d then dco e else 0
    exact if_congr (m.eq_iff_eq (a := e) (b := d) (by simp; omega) (by simp; omega)) rfl rfl
  have n : ∫ x, uψ x^2 = uNo := by simpa [element,sq,N] using el elements_overlap
  have en : states.energy uψ = Enn*uNo+uEn := by
    have : EL v v = uEn := by
      rw [EL,hv,element_sum,tri_sum]; refine sr fun d hd => ?_
      --> d : ℕ;  hd : d < uK  ⊢ (long)
      simp only [← EL.eq_1,mul_add,mul_sum,uterm_eq U hd hd]
      --> ⊢ ∑ x ∈ range d, (dco d * EL (Kn 7 (dO d)) (Kn 7 (dO x)) * dco x + dco x * EL (Kn 7 (dO x)) (Kn 7 (dO d)) * dco d) + dco d * EL (Kn 7 (dO d)) (Kn 7 (dO d)) * dco d = ∑ i ∈ range d, dco d * (2 * uterm d i) + dco d * (EL (Kn 7 (dO d)) (Kn 7 (dO d)) * dco d)
      exact congrArg₂ _ (sr fun e he => by rw [uterm_eq U hd (by omega),EL_s (Kn 7 (dO e))]; ring) (by ring)
    rw [← form_self,← this]; refine (el (elements_molecule 7 4 nuclei)).trans ?_
    --> ⊢ element (2 * u_M) (fun x => x % 2) (nuclearRepulsion nuclei) (fun p q => form₁ (fun y => -(List.map (fun n => n.1 / ‖y - n.2‖) nuclei).sum) (u_f (p / 2)) (u_f (q / 2))) (fun p q r s => ∫ (y : Space) (z : Space), (u_f (p / 2) * u_f (q / 2)) y * (u_f (r / 2) * u_f (s / 2)) z / ‖y - z‖) v v = Enn * uNo + EL v v
    simp only [EL,element,N,Enn_eq,vn_eq,uh_eq,zero_mul,zero_add,add_assoc]
    congr 3; refine sr fun p _ => sr fun q _ => sr fun r _ => sr fun s _ => ?_
    --> p : ℕ;  x✝³ : p < 2 * u_M;  q : ℕ;  x✝² : q < 2 * u_M;  r : ℕ;  x✝¹ : r < 2 * u_M;  s : ℕ
    --> x✝ : s < 2 * u_M
    --> ⊢ (if p % 2 = q % 2 ∧ r % 2 = s % 2 then … else 0) * ((dot (2 * u_M)) ((ann r) ((ann p) v))) ((ann s) ((ann q) v)) = (if p % 2 = q % 2 ∧ r % 2 = s % 2 then u_g (p / 2) (q / 2) (r / 2) (s / 2) else 0) * ((dot (2 * u_M)) ((ann r) ((ann p) v))) ((ann s) ((ann q) v))
    congr 2; rw [u_g_eq H (by omega) (by omega) (by omega) (by omega)]
    --> ⊢ … = u_gg H (p / 2) (q / 2) (r / 2) (s / 2)
    have := (u_ke H).EI2 u_N u_G (fun i => u_U (p/2) i.1*u_U (q/2) i.2) (fun i => u_U (r/2) i.1*u_U (s/2) i.2)
    simp only [sum_product] at this
    refine Eq.trans (ic fun x => ic fun y => ?_) this
    --> x y : Space
    --> ⊢ (u_f (p / 2) * u_f (q / 2)) x * (u_f (r / 2) * u_f (s / 2)) y / ‖x - y‖ = ((∑ x_1 ∈ range u_N, ∑ x_2 ∈ range u_N, u_U (p / 2) x_1 * u_U (q / 2) x_2 * ((u_G x_1).f x * (u_G x_2).f x)) * ∑ x ∈ range u_N, ∑ x_1 ∈ range u_N, u_U (r / 2) x * u_U (s / 2) x_1 * ((u_G x).f y * (u_G x_1).f y)) * (u_ke H).k (x - y)
    simp only [mul_mul_mul_comm (u_U _ _) (u_U _ _),← sum_mul_sum]; /-> ⊢ … = ((∑ i ∈ range u_N, u_U (p / 2) i * (u_G i).f x) * ∑ j ∈ range u_N, u_U (q / 2) j * (u_G j).f x) * ((∑ i ∈ range u_N, u_U (r / 2) i * (u_G i).f y) * ∑ j ∈ range u_N, u_U (s / 2) j * (u_G j).f y) * (u_ke H).k (x - y) -/ exact div_eq_mul_one_div _ _
  have ad : Admits states.Allowed uψ := by
    refine ((smoothable_pauli 4).and ((smoothable_spin 4).and (smoothable_sign (g := Rf) (-1) fun p q => by simp [Rf,Fin.sum_univ_three]))).admits (by unfold uψ; fun_prop) ⟨fun i j a b x => ?_,uψ_spin,fun x => ?_⟩
    --> i j : Fin 7;  a : i ≠ j;  b : ↑i < 4 ↔ ↑j < 4;  x : Fin 7 → Space
    --> ⊢ uψ (x ∘ ⇑(Equiv.swap i j)) = -uψ x
    · simp only [uψ,usl,pauli_slater _ i j a b,mul_neg,sum_neg_distrib]
    --> x : Fin 7 → Space  ⊢ uψ (Rf ∘ x) = -1 * uψ x
    simp only [uψ,mul_sum,usl,uso2]; refine sum_congr rfl fun e he => ?_
    --> e : ℕ;  he : e ∈ range (uT * 8)
    --> ⊢ uc (e / 8) * slater 4 (fun i => u_f (uo (e / 8) (upm (e % 8) ↑i))) (Rf ∘ x) = -1 * (uc (e / 8) * slater 4 (fun i => u_f (uo (e / 8) (upm (e % 8) ↑i))) x)
    rw [slater_comp fun i => u_fR H (lt he _ i),mul_left_comm,← (U.2.1 (e/8) (by rw [mem_range] at he; omega)).2]; congr 1
    --> ⊢ ∏ i, sgn (u_par (uo (e / 8) (upm (e % 8) ↑i))) = ∏ i ∈ range 7, sgn (u_par (uo (e / 8) i))
    have : e%8 < 8 := by omega
    generalize e%8 = m at this
    --> m : ℕ;  this : m < 8
    --> ⊢ ∏ i, sgn (u_par (uo (e / 8) (upm m ↑i))) = ∏ i ∈ range 7, sgn (u_par (uo (e / 8) i))
    interval_cases m <;> simp only [Fin.prod_univ_seven,prod_range_succ] <;> simp [upm,-mul_eq_mul_right_iff] <;> ring
  have p : 0 < uNo := U.2.2.2.2.2.1
  have R : Regular states := (regular_molecule 7 4 nuclei).restrict ad (n ▸ p) fun t f g _ _ a b => ⟨fun j hj x => by
    --> t : ℝ;  f g : Config 7 → ℝ;  x✝¹ : Test f;  x✝ : Test g
    --> a : PureSpin 4 f ∧ HasSign (fun r => !₂[r.ofLp 0, r.ofLp 1, -r.ofLp 2]) (-1) f
    --> b : PureSpin 4 g ∧ HasSign (fun r => !₂[r.ofLp 0, r.ofLp 1, -r.ofLp 2]) (-1) g;  j : Fin 7
    --> hj : 4 ≤ ↑j;  x : Fin 7 → Space
    --> ⊢ (fun x => t * f x + g x) x = ∑ i with ↑i < 4, (fun x => t * f x + g x) (x ∘ ⇑(Equiv.swap i j))
    simp only [sum_add_distrib,← mul_sum,← a.1 j hj x,← b.1 j hj x],fun x => by simp only [a.2 x,b.2 x]; /-> t : ℝ;  f g : Config 7 → ℝ;  x✝¹ : Test f;  x✝ : Test g;  a : PureSpin 4 f ∧ HasSign (fun r => !₂[r.ofLp 0, r.ofLp 1, -r.ofLp 2]) (-1) f;  b : PureSpin 4 g ∧ HasSign (fun r => !₂[r.ofLp 0, r.ofLp 1, -r.ofLp 2]) (-1) g;  x : Fin 7 → Space  ⊢ t * (-1 * f x) + -1 * g x = -1 * (t * f x + g x) -/ ring⟩
  refine ⟨R,fun E h => R.groundEnergy_lt ad ?_⟩
  --> E : ℝ;  h : uEn / uNo + Enn < E  ⊢ states.energy uψ < E * ∫ (x : Config 7), uψ x ^ 2
  rw [← lt_sub_iff_add_lt,div_lt_iff₀ p] at h; rw [n,en]; /-> h : uEn < (E - Enn) * uNo  ⊢ Enn * uNo + uEn < E * uNo -/ linarith
end W
end
end

-- Module Main
def Main.Facts : Prop :=
  ((((Numerics.«E1») - (Numerics.«cz»))) ≥ (-(27.8758 : ℝ))) ∧
  (((((Numerics.«uEn») / (Numerics.«uNo»)) + Numerics.«Enn»)) < (-(27.69558 : ℝ))) ∧
  True
theorem Facts.OrbL (h : _root_.Facts) : OrbL.Facts :=
  ⟨h.1, h.2.1, h.2.2.1, h.2.2.2.1, h.2.2.2.2.1, h.2.2.2.2.2.1, trivial⟩
theorem Facts.Sos (h : _root_.Facts) : Sos.Facts :=
  ⟨h.2.2.2.2.2.2.1, trivial⟩
theorem Facts.Cov (h : _root_.Facts) : Cov.Facts := …  -- left out, as it's much like another proof
theorem Facts.One (h : _root_.Facts) : One.Facts := …  -- left out, as it's much like another proof
theorem Facts.Rad (h : _root_.Facts) : Rad.Facts := …  -- left out, as it's much like another proof
theorem Facts.Baz (h : _root_.Facts) : Baz.Facts := …  -- left out, as it's much like another proof
theorem Facts.OrbU (h : _root_.Facts) : OrbU.Facts := …  -- left out, as it's much like another proof
theorem Facts.Up (h : _root_.Facts) : Up.Facts := …  -- left out, as it's much like another proof
theorem Facts.Main (h : _root_.Facts) : Main.Facts := …  -- left out, as it's much like another proof
section
theorem main : Facts → Claim (-27.8758) ∧ ¬Claim (-27.69558) := fun h => by
  --> ⊢ Claim (-27.8758) ∧ ¬Claim (-27.69558)
  obtain ⟨R,u⟩ := W.upper h.OrbU h.Up
  --> R : QM.Regular states;  u : ∀ (E : ℝ), Numerics.uEn / Numerics.uNo + Numerics.Enn < E → quantity < E
  exact ⟨R.le_groundEnergy_iff_states.2 fun ψ s => le_trans h.Main.1 (W.lower h.Cov h.One h.OrbL h.Rad h.Sos h.Baz s),not_le.2 (u _ h.Main.2.1)⟩
end
```
